# Two-dimensional electrons above a metal gate: bounds proved in Lean

## Problem

I want rigorous lower and upper bounds on the ground-state energy of two-dimensional electrons above a metal gate, at a density low enough that they should crystallise, in effective hartree per electron. They are nonrelativistic, have spin 1/2 and unit mass, and lengths are in effective bohr. The gate is 50 away, so they repel as 1/r − 1/√(r² + 100²). The energy leaves out an electron's attraction to its own images. There are 2n² of them in a rectangle of 95n by 95√3 n with hard walls, in the limit of large n. You may not assume that they form a lattice.

## Result

The exact value is between 0.0247897841 and 0.0252091438. The bounds differ by 1.7% of the upper one.

## The claim in Lean 4

```lean
import Mathlib

open MeasureTheory

abbrev Space := EuclideanSpace ℝ (Fin 2)

/-- The energy of two unit charges that are `r` apart. -/
noncomputable def pair (r : ℝ) : ℝ :=
  1 / r - 1 / √(r ^ 2 + 100 ^ 2)

/-- The potential energy of particles at `x`. -/
noncomputable def potential {N : ℕ} (x : Fin N → Space) : ℝ :=
  ∑ i, ∑ j ∈ Finset.Iio i, pair ‖x i - x j‖

/-- `ψ` is a normalised state of `N` electrons, of which the first `up` have spin up. -/
def IsState (N up : ℕ) (ψ : (Fin N → Space) → ℝ) : Prop :=
  ContDiff ℝ (⊤ : ℕ∞) ψ ∧ HasCompactSupport ψ ∧
    (∀ i j : Fin N, i ≠ j → (i.val < up ↔ j.val < up) → ∀ x, ψ (x ∘ Equiv.swap i j) = -ψ x) ∧
    ∫ x, ψ x ^ 2 = 1

noncomputable def kinetic {N : ℕ} (ψ : (Fin N → Space) → ℝ) : ℝ :=
  1 / 2 * ∫ x, ∑ i, ∑ k, fderiv ℝ ψ x (Pi.single i (EuclideanSpace.single k 1)) ^ 2

/-- The mean energy of `ψ`, if particles at `x` have the potential energy `V x`. -/
noncomputable def energy {N : ℕ} (V ψ : (Fin N → Space) → ℝ) : ℝ :=
  kinetic ψ + ∫ x, V x * ψ x ^ 2

/-- The arrangements of `N` particles that lie in a box with the given sides. -/
def box (N : ℕ) (side : Space) : Set (Fin N → Space) :=
  {x | ∀ i k, x i k ∈ Set.Icc 0 (side k)}

/-- At every large enough size, every state's energy per electron is at least `bound`. -/
def Claim (bound : ℝ) : Prop :=
  ∀ᶠ n : ℕ in Filter.atTop, ∀ ψ, IsState (2 * n ^ 2) (n ^ 2) ψ →
    Function.support ψ ⊆ box (2 * n ^ 2) !₂[95 * n, 95 * √3 * n] →
    2 * n ^ 2 * bound ≤ energy potential ψ
```

## Numerical facts

These assertions were checked in ball arithmetic. The proof assumes them, as the proposition `Facts` about exact real numbers, with their definitions in the namespace `Numerics`. A body of `...` stands for an array in the certificate.

```python
# ---------- lower bound (lengths in units of 100, energies in units of 1e-4) ----------
def dim(i: Nat) -> Nat: ...
def ex(n: Nat) -> Real: ...
def limb(f: Nat, n: Nat, l: Nat) -> Real: ...
def fid(p: Nat, q: Nat, ty: Nat, a: Nat, b: Nat) -> Nat: ...
def keps(j: Nat) -> Real: ...
def cl(p: Nat, ty: Nat, a: Nat, b: Nat) -> Real: ...
def ell(p: Nat) -> Real: ...
def par(i: Nat) -> Real: ...
def tb(c: Nat) -> Real: ...
def cm(c: Nat) -> Real: ...
def n1(c: Nat, s: Nat) -> Nat: ...
def b1(c: Nat, s: Nat, i: Nat) -> Real: ...
def sid(c: Nat, s: Nat) -> Nat: ...
def zz(z: Nat, i: Nat) -> Nat: ...
def b2(z: Nat, i: Nat) -> Real: ...
nk = dim(0)
NG = dim(1)
NF = dim(2)
NC = dim(3)
NQ = dim(4)
NZ = dim(5)
nP = 2 * nk + 3
nF = 4 * (nk + 2)
@table(NF, 3, NG)
def cf(f: Nat, d: Nat, n: Nat) -> Real:
    return sum(limb(f, n, l) for l in range(3)) * (-ex(n)) ** d
def sg(n: Nat, k: Nat, w: Real) -> Real:
    return w if k < n else abs(w)
def cst(y: Real, e: Real, k: Nat) -> Real:
    return y if k == 0 else e if k == 5 else 0
def wd(c: Nat) -> Real:
    return tb(c + 1) - tb(c)
def expT(c: Nat, e: Real, k: Nat) -> Real:
    return sg(24, k, (-e * wd(c)) ** k * exp(-e * tb(c)) / factorial(k))
def powT(c: Nat, x: Real, e: Real, v: Real, k: Nat) -> Real:
    return sg(5, k, prod((e - i) * wd(c) for i in range(k)) * (v / x ** k) / factorial(k))
@table(NC + 1 + NQ, 6)
def R1(c: Nat, k: Nat) -> Real:
    return powT(c, 1e-16 + tb(c), 1 / 2, sqrt(1e-16 + tb(c)), k) + cst(0, 1e-16 / sqrt(1e-16 + tb(c)), k)
@table(NC + 1 + NQ, 5, 6)
def RP(c: Nat, m: Nat, k: Nat) -> Real:
    return cst(1, 0, k) if m == 0 else (sum(RP(c, m - 1, u) * R1(c, k - u) for u in range(k + 1)) if k < 5 else sum(abs(RP(c, m - 1, u)) * sum(abs(R1(c, 5 - v)) for v in range(u + 1)) for u in range(6)))
@table(NC, NG, 25)
def ET(c: Nat, n: Nat, k: Nat) -> Real:
    return expT(c, ex(n), k)
def UL(c: Nat, f: Nat, d: Nat, k: Nat) -> Real:
    return sum(sg(24, k, cf(f, d, n)) * ET(c, n, k) for n in range(NG))
@table(NC, NF, 3, 6)
def UT(c: Nat, f: Nat, d: Nat, k: Nat) -> Real:
    return (UL(c, f, d, k) if k < 5 else UL(c, f, d, 24) + sum(abs(UL(c, f, d, 5 + u)) for u in range(19)))
def kc(j: Nat, d: Nat) -> Real:
    return keps(j) * prod(-2 - real(i) for i in range(d))
@table(NC, nk, 3, 6)
def KT(c: Nat, j: Nat, d: Nat, k: Nat) -> Real:
    return UT(c, j, d, k) + sg(5, k, kc(j, d)) * powT(c, 1 + tb(c), -real(2 + d), 1 / (1 + tb(c)) ** (2 + d), k)
@table(NC, 5, nk, 3, 6)
def RK(c: Nat, m: Nat, j: Nat, l: Nat, k: Nat) -> Real:
    return (sum(RP(c, m, u) * KT(c, j, l, k - u) for u in range(k + 1)) if k < 5 else sum(abs(RP(c, m, u)) * sum(abs(KT(c, j, l, 5 - v)) for v in range(u + 1)) for u in range(6)))
def RL(c: Nat, m: Nat, j: Nat, l: Nat, k: Nat) -> Real:
    return RP(c, m, k) if l == 0 else RK(c, m, j, l, k)
@table(NF, 3)
def gb(f: Nat, d: Nat) -> Real:
    return 4 * sum(abs(cf(f, d, n)) * (par(0) ** 8 * exp(-ex(n) * par(0) ** 2)) for n in range(NG))
def atm(c: Nat, k: Nat, p: Nat, q: Nat, w: Real, m: Nat, j: Nat, l: Nat, d: Nat, ty: Nat, a: Nat, b: Nat) -> Real:
    return sg(5, k, w) * ((sum(RL(c, m, j, l, u) * UT(c, fid(p, q, ty, a, b), d, k - u) for u in range(k + 1)) if k < 5 else sum(abs(RL(c, m, j, l, u)) * sum(abs(UT(c, fid(p, q, ty, a, b), d, 5 - v)) for v in range(u + 1)) for u in range(6))) if c < NC else cst(0, (1 + (gb(j, l) + abs(kc(j, l)))) * gb(fid(p, q, ty, a, b), d), k))
def ak(c: Nat, j: Nat, l: Nat, k: Nat) -> Real:
    return RK(c, l, j, l, k) if c < NC else cst(0, gb(j, l), k) + (cst(kc(j, l), 0, k) if l == 0 else cst(0, abs(kc(j, l)) * (1 / par(0)) ** l, k))
def atk(c: Nat, k: Nat, w: Real, j: Nat, l: Nat) -> Real:
    return sg(5, k, w) * ak(c, j, l, k)
def isq(c: Nat, x: Real, k: Nat) -> Real:
    return powT(c, x + tb(c), -(1 / 2), 1 / sqrt(x + tb(c)), k)
def isp(c: Nat, n: Nat, k: Nat) -> Real:
    return powT(c, 1 + tb(c), -(1 / 2) * n, (1 / sqrt(1 + tb(c))) ** n, k)
def av(c: Nat, k: Nat) -> Real:
    return (sg(5, k, 50) * isq(c, 1e-6, k) + sg(5, k, -50) * isq(c, 1, k) if c < dim(7) else sg(5, k, 25 * 0.999999) * isp(c, 3, k) + sg(5, k, 18.75 * 0.999999 ** 2) * isp(c, 5, k)) if c < NC else cst(1, 0, k)
def vt(a: Nat, p: Nat) -> Real:
    return 2 if a == 0 else -real(p) if a == 1 else 0
def e0(c: Nat, k: Nat, p: Nat, q: Nat, s: Nat, a: Nat, b: Nat) -> Real:
    return (((atm(c, k, p, q, -1, 0, 0, 0, 0, 0, 0, 0) + atm(c, k, p, q, -2, 0, 0, 0, 0, 4, 0, 0) + atm(c, k, p, q, -2, 2, 0, 0, 1, 4, 0, 0) if b == 0 else 0 if b == 1 else atm(c, k, p, q, 2, 1, 0, 0, 1, 5, 0, b-2) + atm(c, k, p, q, 3, 1, 0, 0, 0, 6, 0, b-2) + atm(c, k, p, q, 2, 3, 0, 0, 1, 6, 0, b-2)) if s == 0 else 0) if a == 0
        else (atm(c, k, p, q, -1, 1, 0, 0, 0, 1, a-1, 0) + atm(c, k, p, q, -vt(a-1,p), 1, 0, 0, 0, 4, 0, 0) if s == 0 else 0) if b == 0
        else atm(c, k, p, q, 1, 0, 0, 0, 0, 2, a-1, b-1) + (atm(c, k, p, q, 1, 2, 0, 0, 0, 3, a-1, b-1) if s == 0 else 0) + (0 if b == 1 else atm(c, k, p, q, vt(a-1,p), 0, 0, 0, 0, 5, 0, b-2) + (atm(c, k, p, q, vt(a-1,p), 2, 0, 0, 0, 6, 0, b-2) if s == 0 else 0)))
def e1(c: Nat, k: Nat, p: Nat, q: Nat, s: Nat, a: Nat, b: Nat) -> Real:
    return (atm(c, k, p, q, 2*real(q), 2, 0, 1, 0, 4, 0, 0) + sum(atm(c, k, p, q, 4, 0, j, 1, 0, 5, 0, j) + atm(c, k, p, q, 4, 2, j, 2, 0, 5, 0, j) + atm(c, k, p, q, 2, 2, j, 1, 0, 6, 0, j) + atm(c, k, p, q, 4, 4, j, 2, 0, 6, 0, j) for j in range(nk)) if b == 0
        else 0 if b == 1 else atm(c, k, p, q, -2*(real(q)+1), 1, 0, 1, 0, 5, 0, b-2) + atm(c, k, p, q, -2*(real(q)+1), 3, 0, 1, 0, 6, 0, b-2)) if s == 0 and a == 0 else 0
def es(c: Nat, k: Nat, p: Nat, s: Nat, a: Nat, b: Nat) -> Real:
    return ((atk(c, k, -cl(p, 0, 0, 0), 0, 0) if s == 0 and b == 0 else 0) if a == 0
        else (sum(atk(c, k, 2 * cl(p, 2, a - 1, j), j, 1) for j in range(nk)) if s == 0 else 0) if b == 0 else atk(c, k, -cl(p, 1, a - 1, b - 1), 0, 0))
def EX(c: Nat, k: Nat, p: Nat, q: Nat, s: Nat, a: Nat, b: Nat) -> Real:
    return (e0(c, k, p, q, s, a, b) if p < 4 and q < 4 else 0) + (e1(c, k, p, q - 1, s, a, b) if p < 4 and 0 < q and q < 5 else 0) + ((av(c, k) if s == 0 and a == 0 and b == 0 else 0) if p == 0 and q == 0 else 0)
def ES(c: Nat, k: Nat, p: Nat, q: Nat, s: Nat, a: Nat, b: Nat) -> Real:
    return es(c, k, p - 1, s, a, b) if 0 < p and q == 0 else 0
def pr(a: Nat) -> Nat:
    return 0 if a == 0 else a + (nk + 1)
@table(NC + 1, 2, 6, 6, nP, nP, 6)
def PM(c: Nat, s: Nat, p: Nat, q: Nat, i: Nat, j: Nat, k: Nat) -> Real:
    return sum((EX(c, k, p, q, s, a, b) if i == a and j == pr(b) else 0) for a in range(nk + 2) for b in range(nk + 2)) + sum((ES(c, k, p, q, s, a, b) if i == a and j == b else 0) for a in range(nk + 2) for b in range(nk + 2)) + (sum((EX(c, k, q, p, s, a, b) if i == pr(a) and j == b else 0) for a in range(nk + 2) for b in range(nk + 2)) + sum((ES(c, k, q, p, s, a, b) if i == pr(a) and j == pr(b) else 0) for a in range(nk + 2) for b in range(nk + 2)))
def bw(n: Nat, lo: Real, hi: Real, k: Nat, p: Nat) -> Real:
    return sum((hi - lo) ** j * lo ** (p - j) * choose(p, j) * (choose(k, j) / choose(n, j)) for j in range(p + 1))
@table(5, 5)
def W0(k: Nat, l: Nat) -> Real:
    return bw(4, 0, 1, k, l)
@table(NC + 1, 2, 5, 6, 6, nP, nP)
def PB(c: Nat, s: Nat, k: Nat, p: Nat, q: Nat, i: Nat, j: Nat) -> Real:
    return sum(W0(k, l) * PM(c, s, p, q, i, j, l) for l in range(5)) + (-sum(PM(c, s, p, q, i, l, 5) + PM(c, s, p, q, l, i, 5) for l in range(nP)) / 2 if i == j else 0)
@table(NZ, 6, 6)
def W1(z: Nat, k: Nat, p: Nat) -> Real:
    return bw(5, b1(zz(z, 0), zz(z, 1), zz(z, 2)), b1(zz(z, 0), zz(z, 1), zz(z, 2) + 1), k, p)
@table(NZ, 5, 6, nP, nP, 6)
def ST(z: Nat, k: Nat, k1: Nat, i: Nat, j: Nat, q: Nat) -> Real:
    return sum(W1(z, k1, p) * PB(zz(z, 0), zz(z, 1), k, p, q, i, j) for p in range(6))
@table(NZ, dim(6), 6, 6)
def W2(z: Nat, y: Nat, k: Nat, q: Nat) -> Real:
    return bw(5, b2(z, y), b2(z, y + 1), k, q)
def CP(z: Nat, y: Nat, k: Nat, k1: Nat, k2: Nat, i: Nat, j: Nat) -> Real:
    return sum(W2(z, y, k2, q) * ST(z, k, k1, i, j, q) for q in range(6))
def CQ(z: Nat, y: Nat, k: Nat, k1: Nat, k2: Nat, i: Nat, j: Nat) -> Real:
    x = CP(z, y, k, k1, k2, i, j)
    return 1 if i == j and x == 0 and sum(abs(CP(z, y, k, k1, k2, i, l)) + abs(CP(z, y, k, k1, k2, l, i)) for l in range(nP)) == 0 else x
def tlo(c: Nat) -> Real:
    return ak(c, 0, 0, 0) - ak(c, 0, 0, 5) - sum(abs(ak(c, 0, 0, j + 1)) for j in range(4))
def CC(n: Nat, p: Nat, q: Nat, ty: Nat, a: Nat, b: Nat) -> Real:
    return cf(fid(p, q, ty, a, b), 0, n) - (ell(p) * ell(q) * (ex(1) / pi) if ty == 0 and n == 1 else 0)
def FC(n: Nat, p: Nat, q: Nat, s: Nat, m: Nat, a: Nat, b: Nat) -> Real:
    return (((CC(n, p, q, 0, 0, 0) if m == 0 else 0) if a == 0 else (CC(n, p, q, 1, a - 1, 0) / (2 * ex(n)) if m == 1 and s == 0 else 0)) if b == 0
        else 0 if a == 0 else CC(n, p, q, 2, a - 1, b - 1) + CC(n, p, q, 3, a - 1, b - 1) / (2 * ex(n)) if m == 0 else -CC(n, p, q, 3, a - 1, b - 1) / (4 * ex(n) ** 2) if m == 2 and s == 0 else 0)
@table(2, nF, nF, 3, NG)
def FD(s: Nat, i: Nat, j: Nat, m: Nat, n: Nat) -> Real:
    return FC(n, i // (nk + 2), j // (nk + 2), s, m, i % (nk + 2), j % (nk + 2)) / ex(n)
@table(2, nF, nF, 3)
def FZ(s: Nat, i: Nat, j: Nat, m: Nat) -> Real:
    return sum(abs(FD(s, i, j, m, n)) for n in range(NG))
def fx(n: Nat) -> Real:
    return 1 / (4 * ex(n))
@table(NQ, NG, 25)
def EF(c: Nat, n: Nat, k: Nat) -> Real:
    return expT(NC + 1 + c, fx(n), k)
def FL(c: Nat, s: Nat, i: Nat, j: Nat, m: Nat, k: Nat) -> Real:
    return sum(sg(24, k, FD(s, i, j, m, n)) * EF(c, n, k) for n in range(NG))
@table(NQ, 2, nF, nF, 3, 6)
def FT(c: Nat, s: Nat, i: Nat, j: Nat, m: Nat, k: Nat) -> Real:
    return 0 if FZ(s, i, j, m) == 0 else (FL(c, s, i, j, m, k) if k < 5 else FL(c, s, i, j, m, 24) + sum(abs(FL(c, s, i, j, m, 5 + u)) for u in range(19)))
@table(NQ + 1, 2, nF, nF, 6)
def FM(c: Nat, s: Nat, i: Nat, j: Nat, k: Nat) -> Real:
    return (sum((sum(RP(NC + 1 + c, m, u) * FT(c, s, i, j, m, k - u) for u in range(k + 1)) if k < 5 else sum(abs(RP(NC + 1 + c, m, u)) * sum(abs(FT(c, s, i, j, m, 5 - v)) for v in range(u + 1)) for u in range(6))) for m in range(3)) if c < NQ else
        sum(sg(5, k, FD(s, i, j, m, n)) * (cst(1, 0, k) if n == 0 else cst(0, par(1) ** m * exp(-(fx(n) - fx(0)) * par(1) ** 2), k)) for m in range(3) for n in range(NG)))
def FB(c: Nat, s: Nat, k: Nat, i: Nat, j: Nat) -> Real:
    return sum(W0(k, l) * FM(c, s, i, j, l) for l in range(5)) + (-sum(FM(c, s, i, l, 5) + FM(c, s, l, i, 5) for l in range(nF)) / 2 if i == j else 0)
def FQ(c: Nat, s: Nat, k: Nat, i: Nat, j: Nat) -> Real:
    x = FB(c, s, k, i, j)
    return 1 if i == j and x == 0 and sum(abs(FB(c, s, k, i, l)) + abs(FB(c, s, k, l, i)) for l in range(nF)) == 0 else x
def U0(k: Nat, ty: Nat, a: Nat, b: Nat) -> Real:
    return sum((sum(cf(fid(p, q, ty, a, b), 0, n) for n in range(NG)) if p + q == k else 0) for p in range(4) for q in range(4))
def dc(k: Nat, ty: Nat, a: Nat, b: Nat) -> Real:
    return (cl(k, ty, a, b) if k < 5 else 0) - (cl(k - 1, ty, a, b) if 0 < k and k < 6 else 0)
@table(7, nk + 2, nk + 2)
def OB(k: Nat, a: Nat, b: Nat) -> Real:
    return ((dc(k, 0, 0, 0) - U0(k, 0, 0, 0) - (par(2) if k == 0 else 0) + (2 * par(3) * ell(k) if k < 4 else 0) if b == 0 else 0) if a == 0 else 0 if b == 0
        else ((1 / 2 if a - 1 == 0 and b - 1 == 0 else 0) if k == 0 else 0) + dc(k, 1, a - 1, b - 1) - ((0 if b - 1 == 0 else cl(k, 2, a - 1, b - 1 - 1)) if k < 5 else 0) - U0(k, 2, a - 1, b - 1))
assert ((0 < nk and 1 < NG and 0 < NC and 0 < NQ and 1 <= par(0) and 0 < par(1) and tb(0) == 0 and tb(NC + 1) == 0 and par(0) ** 2 <= tb(NC) and par(1) ** 2 <= tb(NC + 1 + NQ))
    and all(0 < ex(n) and 8 <= ex(n) * par(0) ** 2 and (n == 0 or 3 <= (fx(n) - fx(0)) * par(1) ** 2) for n in range(NG))
    and all(0 <= tb(c) for c in range(NC + 1 + NQ))
    and all(psd(nk + 2, lambda a, b: sum(bw(6, y / 4096, (y + 1) / 4096, k, p) * OB(p, a, b) for p in range(7))) for y in range(4096) for k in range(7))
    and all(psd(nF, lambda i, j: FQ(c, s, k, i, j)) for c in range(NQ + 1) for s in range(2) for k in range(5))
    and all(0 <= tlo(c) and 1 <= cm(c) * (1 + (tlo(c) if c < NC else 0)) and all(0 < n1(c, s) and b1(c, s, 0) == 0 and b1(c, s, n1(c, s)) == cm(c)
        and all(sid(c, s) + i < NZ and zz(sid(c, s) + i, 0) == c and zz(sid(c, s) + i, 1) == s and zz(sid(c, s) + i, 2) == i for i in range(n1(c, s))) for s in range(2)) for c in range(NC + 1))
    and all(0 < zz(z, 3) and b2(z, 0) == 0 and b2(z, zz(z, 3)) == cm(zz(z, 0))
        and all(psd(nP, lambda i, j: CQ(z, y, k, k1, k2, i, j)) for y in range(zz(z, 3)) for k in range(5) for k1 in range(6) for k2 in range(6)) for z in range(NZ)))
assert 10000 * 0.0247897841 < show(par(2) - par(3) ** 2 * (0.45125 * sqrt(3)))
assert all(FD(s, i, j, m + 1, 0) == 0 for s in range(2) for i in range(nF) for j in range(nF) for m in range(2))
# ---------- upper bound (effective atomic units) ----------
def dm(i: Nat) -> Nat: ...
def up(i: Nat) -> Real: ...
def F0(p: Nat, x: Nat, y: Nat, c: Nat) -> Real: ...
def Q0(b: Nat, p: Nat, q: Nat) -> Real: ...
def N0(a: Nat, p: Nat, q: Nat) -> Real: ...
def jb(j: Nat, i: Nat) -> Nat: ...   # offset x, y, number of coefficients, first task, cells, guarding event, job for the part above the cap
def jr(j: Nat, i: Nat) -> Real: ...  # lo, hi, direction x, y, step, centre, slope, threshold, cap, least distance
def pl(j: Nat, n: Nat, l: Nat) -> Real: ...
def jn(x: Nat, y: Nat) -> Nat: ...
def tj(t: Nat) -> Nat: ...
def sl(s: Nat, i: Nat) -> Nat: ...   # task, power, left, right
def sp(t: Nat, k: Nat, i: Nat) -> Nat: ...
def lev(i: Nat) -> Nat: ...
WW = dm(0)
nq = dm(1)
nK = dm(2)
NE = dm(3)
NJ = dm(4)
NT = dm(5)
JM = dm(6)
def FF(p: Nat, x: Nat, y: Nat, c: Nat) -> Real:
    return 0 if p < 3 else F0(p, x, y, c)
@table(2, nq, nq)
def QS(b: Nat, p: Nat, q: Nat) -> Real:
    return (0 if p == 1 or p == 2 or q == 1 or q == 2 else Q0(b, p, q) + Q0(b, q, p)) + ((up(1) / 2 if p == 0 and q == b + 1 else 0) + (up(1) / 2 if q == 0 and p == b + 1 else 0))
def NN(a: Nat, p: Nat, q: Nat) -> Real:
    return 0 if p < 3 or q == 1 or q == 2 else N0(a, p, q)
@table(2 * WW, 2 * WW, nK, nK)
def cov(X: Nat, Y: Nat, p: Nat, q: Nat) -> Real:
    return sum((sum(FF(p, x + X - WW, y + Y - WW, c) * FF(q, x, y, c) for c in range(2)) if WW <= x + X and x + X < 2 * WW and WW <= y + Y and y + Y < 2 * WW else 0) for x in range(WW) for y in range(WW)) + (real(1) if X == WW and Y == WW and p == q and (p == 1 or p == 2) else 0)
def mz(p: Nat) -> Real:
    return real(1) if p == 0 else 0
def GG(X: Nat, Y: Nat, p: Nat, q: Nat) -> Real:
    return mz(p) * mz(q) + cov(X, Y, p, q)
@table(2 * WW, 2 * WW, 2, nq, nK)
def LL(X: Nat, Y: Nat, a: Nat, r: Nat, q: Nat) -> Real:
    return sum(cov(X, Y, p, r) * NN(a, p, q) for p in range(nK))
def res(X: Nat, Y: Nat, a: Nat, b: Nat) -> Real:
    @table(nq, nK)
    def M(p: Nat, q: Nat) -> Real:
        return sum((QS(b, p, r) + QS(b, r, p)) * LL(X, Y, a, r, q) for r in range(nq))
    @table(nK, nK)
    def G(p: Nat, q: Nat) -> Real:
        return GG(X, Y, p, q)
    @table(nK, nK)
    def G0(p: Nat, q: Nat) -> Real:
        return GG(WW, WW, p, q)
    @table(nq, nK)
    def T1(r: Nat, q: Nat) -> Real:
        return sum(M(r, s) * G0(q, s) for s in range(nK))
    @table(nq, nq)
    def T2(r: Nat, p: Nat) -> Real:
        return sum(M(r, s) * G(s, p) for s in range(nK))
    return (((real(1) if X == WW and Y == WW and b == a else 0) - sum(M(p, q) * G(q, p) for p in range(nq) for q in range(nK))) ** 2
        + sum(M(p, q) * sum(G0(p, r) * T1(r, q) + G(q, r) * T2(r, p) for r in range(nq)) for p in range(nq) for q in range(nK))
        - 2 * sum(M(p, q) * (mz(p) * mz(q)) for p in range(nq) for q in range(nK)) ** 2)
def kin(a: Nat) -> Real:
    @table(nK, nK)
    def L(r: Nat, q: Nat) -> Real:
        return sum(cov(WW, WW, p, r) * NN(a, p, q) for p in range(nK))
    return sum(sum((NN(a, p, r) + NN(a, r, p)) * L(r, q) for r in range(nK)) * GG(WW, WW, p, q) for p in range(nK) for q in range(nK)) + sum(res(X, Y, a, b) / up(1) ** 2 for X in range(2 * WW) for Y in range(2 * WW) for b in range(2))
def var(a: Nat, b: Nat) -> Real:
    def G(p: Nat, q: Nat) -> Real:
        return GG(WW, WW, p, q)
    return sum(QS(a, p, q) * (QS(b, r, s) * (G(q, p) * G(s, r) + G(p, r) * G(q, s) + G(s, p) * G(q, r) - 2 * mz(p) * mz(q) * mz(r) * mz(s))) for p in range(nq) for q in range(nq) for r in range(nq) for s in range(nq))
def ps(X: Nat, Y: Nat, b: Nat) -> Real:
    return up(0) * (real(X) - 2000 + (real(Y) - 2000) / 2) if b == 0 else 82.2724 * (real(Y) - 2000)
def rot(j: Nat, b: Nat, c: Nat) -> Real:
    return (jr(j, 2 + c) if b == 0 else 0) if j < NE else (real(1) if b == c else 0)
def ka(j: Nat, b: Nat) -> Real:
    return 0 if j < 2 else rot(j, b, 0) * ps(jb(j, 0), jb(j, 1), 0) + rot(j, b, 1) * ps(jb(j, 0), jb(j, 1), 1) - (jr(j, 5) if j < NE and b == 0 else 0)
def al(j: Nat) -> Real:
    return 0 if j < 2 else real(1)
def be(j: Nat) -> Real:
    return 1 if j < 2 else -1
def QR(j: Nat, b: Nat, p: Nat, q: Nat) -> Real:
    return rot(j, b, 0) * QS(0, p, q) + rot(j, b, 1) * QS(1, p, q)
def covJ(j: Nat, p: Nat, q: Nat) -> Real:
    return cov(jb(j, 0) + WW - 2000, jb(j, 1) + WW - 2000, p, q) if 2000 <= jb(j, 0) + WW and jb(j, 0) < 2000 + WW and 2000 <= jb(j, 1) + WW and jb(j, 1) < 2000 + WW else 0
def CV(j: Nat, p: Nat, q: Nat) -> Real:
    return (cov(WW, WW, p, q) if q < nq else covJ(j, p, q - nq)) if p < nq else (covJ(j, q, p - nq) if q < nq else cov(WW, WW, p - nq, q - nq))
@table(NT, 2)
def dr(t: Nat, b: Nat) -> Real:
    return cos(pi * (t - jb(tj(t), 3)) / jb(tj(t), 2)) if b == 0 else sin(pi * (t - jb(tj(t), 3)) / jb(tj(t), 2))
def AB(j: Nat, b: Nat, p: Nat, q: Nat) -> Real:
    return (ka(j, b) * mz(p + q) + be(j) * QR(j, b, p, q) if q < nq else 0) if p < nq else (0 if q < nq else al(j) * QR(j, b, p - nq, q - nq))
n2 = nq + nq
@table(NT, n2, n2)
def AA(t: Nat, p: Nat, q: Nat) -> Real:
    return sum(dr(t, b) * AB(tj(t), b, p, q) for b in range(2))
@table(NT, n2, n2)
def HH(t: Nat, p: Nat, q: Nat) -> Real:
    return 2 * sum(CV(tj(t), p, r) * AA(t, r, q) for r in range(n2))
def S0(s: Nat, p: Nat, q: Nat) -> Real:
    return (real(1) if p == q else 0) if sl(s, 1) == 0 else HH(sl(s, 0), p, q)
@table(lev(1) - lev(0), n2, n2)
def P1(s: Nat, p: Nat, q: Nat) -> Real:
    return sum(S0(sl(s + lev(0), 2), p, r) * S0(sl(s + lev(0), 3), r, q) for r in range(n2))
def S1(s: Nat, p: Nat, q: Nat) -> Real:
    return S0(s, p, q) if s < lev(0) else P1(s - lev(0), p, q)
@table(lev(2) - lev(1), n2, n2)
def P2(s: Nat, p: Nat, q: Nat) -> Real:
    return sum(S1(sl(s + lev(1), 2), p, r) * S1(sl(s + lev(1), 3), r, q) for r in range(n2))
def S2(s: Nat, p: Nat, q: Nat) -> Real:
    return S1(s, p, q) if s < lev(1) else P2(s - lev(1), p, q)
@table(lev(3) - lev(2), n2, n2)
def P3(s: Nat, p: Nat, q: Nat) -> Real:
    return sum(S2(sl(s + lev(2), 2), p, r) * S2(sl(s + lev(2), 3), r, q) for r in range(n2))
def S3(s: Nat, p: Nat, q: Nat) -> Real:
    return S2(s, p, q) if s < lev(2) else P3(s - lev(2), p, q)
@table(lev(4) - lev(3), n2, n2)
def P4(s: Nat, p: Nat, q: Nat) -> Real:
    return sum(S3(sl(s + lev(3), 2), p, r) * S3(sl(s + lev(3), 3), r, q) for r in range(n2))
def S4(s: Nat, p: Nat, q: Nat) -> Real:
    return S3(s, p, q) if s < lev(3) else P4(s - lev(3), p, q)
@table(lev(5) - lev(4), n2, n2)
def P5(s: Nat, p: Nat, q: Nat) -> Real:
    return sum(S4(sl(s + lev(4), 2), p, r) * S4(sl(s + lev(4), 3), r, q) for r in range(n2))
def S5(s: Nat, p: Nat, q: Nat) -> Real:
    return S4(s, p, q) if s < lev(4) else P5(s - lev(4), p, q)
@table(lev(6) - lev(5), n2, n2)
def P6(s: Nat, p: Nat, q: Nat) -> Real:
    return sum(S5(sl(s + lev(5), 2), p, r) * S5(sl(s + lev(5), 3), r, q) for r in range(n2))
def S6(s: Nat, p: Nat, q: Nat) -> Real:
    return S5(s, p, q) if s < lev(5) else P6(s - lev(5), p, q)
def m2(p: Nat) -> Real:
    return mz(p) if p < nq else mz(p - nq)
@table(NT, n2)
def mA(t: Nat, q: Nat) -> Real:
    return sum(m2(p) * AA(t, p, q) for p in range(n2))
def dg(t: Nat) -> Nat:
    return 2 * (jb(tj(t), 2) - 1)
@table(NT, 2 * JM)
def ck(t: Nat, k: Nat) -> Real:
    return (sum(S6(sp(t, k + 1, 0), p, q) * S6(sp(t, k + 1, 1), q, p) for p in range(n2) for q in range(n2)) / 2
        + (real(k) + 1) * sum(sum(mA(t, p) * S6(sp(t, k, 0), p, r) for p in range(n2)) * sum(S6(sp(t, k, 1), r, q) * m2(q) for q in range(n2)) for r in range(n2))) if k < dg(t) else 0
@table(NT, 2 * JM)
def Mom(t: Nat, n: Nat) -> Real:
    return 1 if n == 0 else 0 if dg(t) < n else sum(ck(t, k) * Mom(t, n - 1 - k) for k in range(n)) / n
@table(NJ, JM)
def pc(j: Nat, n: Nat) -> Real:
    return sum(pl(j, n, l) for l in range(3))
@table(NJ)
def Val(j: Nat) -> Real:
    return sum(pc(j, n) * (sum(Mom(jb(j, 3) + i, 2 * n) * factorial(2 * n) for i in range(jb(j, 2))) / (jb(j, 2) * choose(2 * n, n) / real(4) ** n)) for n in range(jb(j, 2)))
@table(JM, JM)
def bi(n: Nat, k: Nat) -> Real:
    return choose(n, k)
def sh(j: Nat, x: Real, k: Nat) -> Real:
    return sum((x ** (n - k) * bi(n, k) * pc(j, n) if k <= n else 0) for n in range(jb(j, 2)))
def vs(s: Real) -> Real:
    return 1 / sqrt(s) - 1 / sqrt(s + 10000)
def te(j: Nat, s: Real) -> Real:
    return max(real(1) if jr(j, 4) < s else 0, vs(max(jr(j, 9), jr(j, 5) - sqrt(s)) ** 2) - jr(j, 8))
def tg(j: Nat, s: Real, s1: Real) -> Real:
    return te(j, s1) if j < NE else jr(j, 8) if s1 <= jr(j, 4) else vs(s)
def V2(j: Nat) -> Real:
    return Val(j) + (0 if jb(j, 6) == 0 else Val(jb(j, 6)))
def gp(j: Nat, i: Nat) -> Real:
    return (jr(j, 0) + (jr(j, 1) - jr(j, 0)) * (i / jb(j, 4))) ** 2
def er(j: Nat, i: Nat) -> Real:
    return sum(abs((gp(j, i + 1) - gp(j, i)) ** (2 + k) * sh(j, gp(j, i), 2 + k)) for k in range(jb(j, 2) - 2))
def qd(X: Nat, Y: Nat) -> Real:
    return (real(X) - 2000) ** 2 + (real(X) - 2000) * (real(Y) - 2000) + (real(Y) - 2000) ** 2
def RR(X: Nat, Y: Nat) -> Real:
    return sqrt(ps(X, Y, 0) ** 2 + ps(X, Y, 1) ** 2)
def JN(X: Nat, Y: Nat) -> Nat:
    return jn(X - 1968, Y - 1968)
def GE(X: Nat, Y: Nat) -> Nat:
    return jb(JN(X, Y), 5)
def ww(X: Nat, Y: Nat) -> Real:
    return ((V2(JN(X, Y)) if 2000 < Y or (Y == 2000 and 2000 < X) else 0) if qd(X, Y) < 450 else 2500 / RR(X, Y) ** 3 * (1 + 30.4 * up(2) / RR(X, Y) ** 2))
def hh(X: Nat, Y: Nat) -> Real:
    return 0 if 1000 <= X and X < 3000 and 1000 <= Y and Y < 3000 else 2501 / (RR(X, Y) - 165) ** 3
def ec(e: Nat) -> Real:
    return 5 * jr(e, 6) ** 2 * (real(1) if e < 2 else 2) * jr(e, 7)
eps = sum(Val(e) for e in range(NE))
EE = show((kin(0) + kin(1)) / 8) + show(sum(ec(e) * Val(e) for e in range(NE))) + show(sum(ww(X, Y) + hh(X, Y) for X in range(2 * dm(7)) for Y in range(2 * dm(7))))
assert ((94.9 <= up(0) and up(0) <= 95 and 0 < up(1) and 0 < up(2) and up(2) <= 1000 and 2 < nq and (0 < WW and WW <= 60) and 2 < NE and NE <= NJ
        and var(0, 0) + abs(var(0, 1)) <= up(2) and var(1, 1) + abs(var(0, 1)) <= up(2))
    and all(sl(s, 1) < 2 for s in range(lev(0)))
    and all(s < lev(l) or (sl(s, 2) < lev(l) and sl(s, 3) < lev(l) and sl(sl(s, 2), 0) == sl(s, 0) and sl(sl(s, 3), 0) == sl(s, 0) and sl(sl(s, 2), 1) + sl(sl(s, 3), 1) == sl(s, 1)) for l in range(6) for s in range(lev(l + 1)))
    and all(sp(t, k, 0) < lev(6) and sp(t, k, 1) < lev(6) and sl(sp(t, k, 0), 0) == t and sl(sp(t, k, 1), 0) == t and sl(sp(t, k, 0), 1) + sl(sp(t, k, 1), 1) == k for t in range(NT) for k in range(dg(t) + 1))
    and all((1968 <= jb(j, 0) and jb(j, 0) <= 2032 and jb(j, 1) <= 2032 and (2000 < jb(j, 1) or (jb(j, 1) == 2000 and 2000 < jb(j, 0))))
        and all(jb(j, 3) + i < NT and tj(jb(j, 3) + i) == j for i in range(jb(j, 2))) and 2 <= jb(j, 2) and 0 < jb(j, 4)
        and (jr(j, 0) == 0 or all(0 <= (-1) ** k * sh(j, jr(j, 0) ** 2, k) for k in range(jb(j, 2))))
        and all((real(1) if k == 0 and j < NE else 0) <= sh(j, jr(j, 1) ** 2, k) for k in range(jb(j, 2)))
        and all((j < NE or 0 < gp(j, i)) and tg(j, gp(j, i), gp(j, i + 1)) + er(j, i) <= sh(j, gp(j, i), 0) and tg(j, gp(j, i + 1), gp(j, i + 1)) + er(j, i) <= sh(j, gp(j, i), 0) + (gp(j, i + 1) - gp(j, i)) * sh(j, gp(j, i), 1) for i in range(jb(j, 4))) for j in range(NJ))
    and all(0 <= jr(e, 7) and jr(e, 0) == 0 and 0 < jr(e, 6) and 1 + jr(e, 6) * (jr(e, 4) - jr(e, 7)) <= 0 and jr(e, 2) ** 2 + jr(e, 3) ** 2 <= 1 for e in range(NE))
    and ((jr(0, 2) == 0 and jr(0, 3) == 1 and jr(1, 2) == 1 and jr(1, 3) == 0 and jr(2, 2) == 1 and jr(2, 3) == 0) and jr(0, 7) <= 82.25 ** 2 and jr(1, 7) <= real(94) ** 2 and (jr(2, 7) <= (jr(2, 5) - 0.03) ** 2 and 0 <= jr(2, 5) - 0.03) and jb(2, 0) == 2001 and jb(2, 1) == 2000)
    and all(not (qd(X, Y) < 450 and (2000 < Y or (Y == 2000 and 2000 < X))) or (NE <= JN(X, Y) and JN(X, Y) < NJ and jb(JN(X, Y), 0) == X and jb(JN(X, Y), 1) == Y and 1 <= jr(JN(X, Y), 0) and RR(X, Y) + 250 <= jr(JN(X, Y), 1)
        and (jr(JN(X, Y), 0) <= RR(X, Y) - 250 or (2 <= GE(X, Y) and GE(X, Y) < NE and jb(GE(X, Y), 0) == X and jb(GE(X, Y), 1) == Y and jr(JN(X, Y), 0) + sqrt(jr(GE(X, Y), 7)) <= jr(GE(X, Y), 5)))) for X in range(2033) for Y in range(2033)))
assert 1 <= up(3) and 0 <= EE and 1 < up(3) * (1 - show(eps)) and up(3) * up(0) < 95 and show(up(3) * EE) < 0.0252091438
assert dm(7) == 2000
assert all(0 <= jr(j, 8) and 0 < jr(j, 9) and jb(j, 6) < NE and (j < NE or (jb(j, 6) == 0 and vs(jr(j, 0) ** 2) <= jr(j, 8))
    or (2 <= jb(j, 6) and jb(jb(j, 6), 0) == jb(j, 0) and jb(jb(j, 6), 1) == jb(j, 1) and jr(jb(j, 6), 9) == jr(j, 0) and jr(jb(j, 6), 8) == jr(j, 8))) for j in range(NJ))
```

The certificate's arrays, by value or by size: dim = [2, 116, 112, 1554, 2391, 7585, 20, 843]; ex: 116; limb: 112 × 116 × 3; fid: 4 × 4 × 7 × 3 × 3; keps = [0.0004075983673234704, -0.004411501359268538]; cl: 5 × 3 × 3 × 3; ell = [15.008659702167932, 2.4569114432181487, -3.807176816372395, 1.827653564795568]; par = [1000000000.0, 109.0, 554.5522468217247, 19.807774494269303]; tb: 3947; cm: 1555; n1: 1555 × 2; b1: 1555 × 2 × 27; sid: 1555 × 2; zz: 7585 × 4; b2: 7585 × 27; dm = [17, 35, 97, 20, 839, 4327, 33, 2000]; up = [94.99665, 5.796984519357165, 330.0, 1.000034387680349]; F0: 97 × 17 × 17 × 2; Q0: 2 × 35 × 35; N0: 2 × 97 × 97; jb: 839 × 7; jr: 839 × 10; pl: 839 × 33 × 3; jn: 65 × 65; tj: 4327; sl: 26068 × 4; sp: 4327 × 66 × 2; lev = [8654, 12981, 17525, 22062, 23527, 25053, 26068].

The calls to `show` printed:

```text
[247.8978412584500560769437 +/- 4.94e-23]
[0.02406309900639798007200046 +/- 8.25e-25]
[2.327223079867322157416576e-6 +/- 1.01e-24]
[0.001142850623441818550467698 +/- 2.81e-28]
[3.438305957116849342738981e-5 +/- 1.06e-23]
[0.02520914370708623384558496 +/- 1.84e-24]
```

## Proof

Comments that start with `-->` or `/->` are Lean's own output: what is new in the first goal and its hypotheses before the next tactic, apart from very long entries. In them, … is a subterm that hasn't changed since that goal or hypothesis was last shown.

```lean
/-! ## L1: the weight χ, the vector marks, and integration by parts -/
section
open MeasureTheory Finset
noncomputable section
abbrev Conf (N : ℕ) := Fin N → Space
def HasI {α : Type} [MeasureSpace α] (f : α → ℝ) (v : ℝ) : Prop := Integrable f ∧ ∫ x, f x = v
section
variable {α : Type} [MeasureSpace α] {f g : α → ℝ} {v w : ℝ}
lemma HasI.add (h : HasI f v) (k : HasI g w) : HasI (fun x => f x + g x) (v+w) :=
  ⟨h.1.add k.1, by rw [integral_add h.1 k.1, h.2, k.2]⟩
lemma HasI.mul (h : HasI f v) (c : ℝ) : HasI (fun x => c * f x) (c*v) :=
  ⟨h.1.const_mul c, by rw [integral_const_mul, h.2]⟩
lemma HasI.sum {ι : Type} {s : Finset ι} {f : ι → α → ℝ} {v : ι → ℝ} (h : ∀ i ∈ s, HasI (f i) (v i)) :
    HasI (fun x => ∑ i ∈ s, f i x) (∑ i ∈ s, v i) := …  -- left out, as it's much like another proof
lemma HasI.congr (h : HasI f v) (e : ∀ x, g x = f x) (e' : w = v) : HasI g w := by rwa [funext e, e']
lemma HasI.sum0 {ι : Type} {s : Finset ι} {f : ι → α → ℝ} (h : ∀ i ∈ s, HasI (f i) 0) :
    HasI (fun x => ∑ i ∈ s, f i x) 0 := by simpa using HasI.sum h
lemma HasI.le (h : HasI f v) (k : HasI g w) (e : f ≤ᵐ[volume] g) : v ≤ w := by
  rw [← h.2, ← k.2]; /-> ⊢ ∫ (x : α), f x ≤ ∫ (x : α), g x -/ exact integral_mono_ae h.1 k.1 e
end
def ee {N : ℕ} (i : Fin N) (k : Fin 2) : Conf N := Pi.single i (EuclideanSpace.single k 1)
lemma ee_apply {N : ℕ} (i j : Fin N) (k l : Fin 2) : ee i k j l = if j = i ∧ l = k then 1 else 0 := by
  by_cases h : j = i <;> simp [ee, h]
namespace Lo
variable {N : ℕ}
def dot (u v : Fin 2 → ℝ) : ℝ := u 0 * v 0 + u 1 * v 1
def dx (x : Conf N) (i j : Fin N) (k : Fin 2) : ℝ := (x i k - x j k) / 100
def tt (x : Conf N) (i j : Fin N) : ℝ := dot (dx x i j) (dx x i j)
lemma tt0 (x : Conf N) (i j) : 0 ≤ tt x i j := add_nonneg (mul_self_nonneg _) (mul_self_nonneg _)
lemma dxs (x : Conf N) (i j k) : dx x j i k = - dx x i j k := by unfold dx; /-> ⊢ ((x j).ofLp k - (x i).ofLp k) / 100 = -(((x i).ofLp k - (x j).ofLp k) / 100) -/ ring
lemma tts (x : Conf N) (i j) : tt x j i = tt x i j := by unfold tt dot dx; /-> ⊢ ((x j).ofLp 0 - (x i).ofLp 0) / 100 * (((x j).ofLp 0 - (x i).ofLp 0) / 100) + ((x j).ofLp 1 - (x i).ofLp 1) / 100 * (((x j).ofLp 1 - (x i).ofLp 1) / 100) = ((x i).ofLp 0 - (x j).ofLp 0) / 100 * (((x i).ofLp 0 - (x j).ofLp 0) / 100) + ((x i).ofLp 1 - (x j).ofLp 1) / 100 * (((x i).ofLp 1 - (x j).ofLp 1) / 100) -/ ring
variable (K : ℕ → ℕ → ℝ → ℝ)
def chi (x : Conf N) (i : Fin N) : ℝ := (1 + ∑ j ∈ univ.erase i, K 0 0 (tt x i j))⁻¹
def YY (x : Conf N) (i : Fin N) (b : ℕ) (k : Fin 2) : ℝ := chi K x i * ∑ j ∈ univ.erase i, 2 * K b 1 (tt x i j) * dx x i j k
def Rad (u : ℕ → ℝ → ℝ) : Prop := ∀ d t, 0 ≤ t → HasDerivAt (u d) (u (d+1) t) t ∧ ContDiffAt ℝ 1 (u d) t
def DD (e : Conf N) (f g : Conf N → ℝ) : Prop := ContDiff ℝ 1 f ∧ ∀ x, fderiv ℝ f x e = g x / 100
section
variable {e : Conf N} {f g f' g' : Conf N → ℝ}
lemma DD.d (h : DD e f f') (x) : DifferentiableAt ℝ f x := h.1.differentiable (by simp) x
lemma DD.const (c : ℝ) : DD e (fun _ => c) (fun _ => 0) := ⟨contDiff_const, by simp⟩
lemma DD.add (h : DD e f f') (k : DD e g g') : DD e (fun x => f x + g x) (fun x => f' x + g' x) :=
  ⟨h.1.add k.1, fun x => by simp [fderiv_fun_add (h.d x) (k.d x), h.2, k.2, add_div]⟩
lemma DD.mul (h : DD e f f') (k : DD e g g') : DD e (fun x => f x * g x) (fun x => f' x * g x + f x * g' x) :=
  ⟨h.1.mul k.1, fun x => by simp [fderiv_fun_mul (h.d x) (k.d x), h.2, k.2]; /-> ⊢ f x * (g' x / 100) + g x * (f' x / 100) = (f' x * g x + f x * g' x) / 100 -/ ring⟩
lemma DD.congr (h : DD e f f') (k : ∀ x, g' x = f' x) : DD e f g' := by rwa [funext k]
lemma DD.sum {ι : Type} {s : Finset ι} {f g : ι → Conf N → ℝ} (h : ∀ i, DD e (f i) (g i)) :
    DD e (fun x => ∑ i ∈ s, f i x) (fun x => ∑ i ∈ s, g i x) := by
  induction s using Finset.cons_induction with
  --> ⊢ DD e (fun x => ∑ i ∈ ∅, f i x) fun x => ∑ i ∈ ∅, g i x
  | empty => exact DD.const _
  --> a : ι;  h✝ : a ∉ s;  ih : DD e (fun x => ∑ i ∈ s, f i x) fun x => ∑ i ∈ s, g i x
  --> ⊢ DD e (fun x => ∑ i ∈ cons a s h✝, f i x) fun x => ∑ i ∈ cons a s h✝, g i x
  | cons a s _ ih => simp only [sum_cons]; /-> ⊢ DD e (fun x => f a x + ∑ i ∈ s, f i x) fun x => g a x + ∑ i ∈ s, g i x -/ exact (h a).add ih
lemma DD.comp (h : DD e f f') {u : ℝ → ℝ} (hu : ∀ x, HasDerivAt u (g x) (f x) ∧ ContDiffAt ℝ 1 u (f x)) :
    DD e (fun x => u (f x)) (fun x => g x * f' x) :=
  ⟨contDiff_iff_contDiffAt.2 fun x => (hu x).2.comp x h.1.contDiffAt, fun x => by
    --> ⊢ (fderiv ℝ (fun x => u (f x)) x) e = (fun x => g x * f' x) x / 100
    erw [((hu x).1.comp_hasFDerivAt x (h.d x).hasFDerivAt).fderiv]; simp [h.2]; /-> ⊢ g x * (f' x / 100) = g x * f' x / 100 -/ ring⟩
lemma DD.pow (h : DD e f (fun x => f x * g x)) (p : ℕ) : DD e (fun x => f x ^ p) (fun x => p * f x ^ p * g x) := by
  induction p with
  --> ⊢ DD e (fun x => f x ^ 0) fun x => ↑0 * f x ^ 0 * g x
  | zero => simpa using DD.const 1
  --> ih : DD e (fun x => f x ^ p) fun x => ↑p * f x ^ p * g x
  --> ⊢ DD e (fun x => f x ^ (p + 1)) fun x => ↑(p + 1) * f x ^ (p + 1) * g x
  | succ p ih => simp only [pow_succ]; /-> ⊢ DD e (fun x => f x ^ p * f x) fun x => ↑(p + 1) * (f x ^ p * f x) * g x -/ exact (ih.mul h).congr fun x => by push_cast; /-> x : Conf N  ⊢ (↑p + 1) * (f x ^ p * f x) * g x = ↑p * f x ^ p * g x * f x + f x ^ p * (f x * g x) -/ ring
lemma DD.null (h : DD e f f') (c : HasCompactSupport f) : HasI f' 0 := by
  have i : Integrable fun x => fderiv ℝ f x e :=
    ((h.1.continuous_fderiv (by simp)).clm_apply continuous_const).integrable_of_hasCompactSupport (c.fderiv_apply ℝ e)
  have := integral_mul_fderiv_eq_neg_fderiv_mul_of_integrable (μ := volume) (f := fun _ => (1:ℝ)) (g := f) (v := e)
    (by simp) (by simpa using i) (by simpa using h.1.continuous.integrable_of_hasCompactSupport c) (by simp) (fun x _ => h.d x)
  --> this : ∫ (x : Conf N), 1 * (fderiv ℝ f x) e = -∫ (x : Conf N), (fderiv ℝ (fun x => 1) x) e * f x
  exact (HasI.mul (v := 0) ⟨i, by simpa using this⟩ 100).congr (fun x => by rw [h.2]; ring) (by simp)
end
def dl {α : Type} [DecidableEq α] (a b : α) : ℝ := if a = b then 1 else 0
lemma Ddx (i a b : Fin N) (k l) : DD (ee i k) (fun x => dx x a b l) (fun _ => (dl a i - dl b i) * dl l k) := by
  let P (a : Fin N) : Conf N →L[ℝ] ℝ := (EuclideanSpace.proj l).comp (ContinuousLinearMap.proj a)
  have : (fun x => dx x a b l) = ⇑((1/100:ℝ) • (P a - P b)) := by ext x; simp [P, dx]; /-> x : Conf N  ⊢ ((x a).ofLp l - (x b).ofLp l) / 100 = 100⁻¹ * ((x a).ofLp l - (x b).ofLp l) -/ ring
  rw [this]
  --> ⊢ DD (ee i k) ⇑((1 / 100) • (P a - P b)) fun x => (dl a i - dl b i) * dl l k
  refine ⟨ContinuousLinearMap.contDiff _, fun x => ?_⟩
  --> x : Conf N
  --> ⊢ (fderiv ℝ (⇑((1 / 100) • (P a - P b))) x) (ee i k) = (fun x => (dl a i - dl b i) * dl l k) x / 100
  rw [ContinuousLinearMap.fderiv]
  --> ⊢ ((1 / 100) • (P a - P b)) (ee i k) = (fun x => (dl a i - dl b i) * dl l k) x / 100
  by_cases h : l = k <;> simp [P, ee_apply, dl, h]; /-> h : l = k  ⊢ 100⁻¹ * ((if a = i then 1 else 0) - if b = i then 1 else 0) = ((if a = i then 1 else 0) - if b = i then 1 else 0) / 100 -/ ring
variable {K} {u w : ℕ → ℝ → ℝ}
lemma Rad.D (h : Rad u) (d) (i a b : Fin N) (k) : DD (ee i k) (fun x => u d (tt x a b))
    (fun x => (dl a i - dl b i) * (2 * u (d+1) (tt x a b) * dx x a b k)) := by
  have t : DD _ (fun x => tt x a b) _ := ((Ddx i a b k 0).mul (Ddx i a b k 0)).add ((Ddx i a b k 1).mul (Ddx i a b k 1))
  --> t : DD (ee i k) (fun x => tt x a b) fun x => (dl a i - dl b i) * dl 0 k * dx x a b 0 + dx x a b 0 * ((dl a i - dl b i) * dl 0 k) + ((dl a i - dl b i) * dl 1 k * dx x a b 1 + dx x a b 1 * ((dl a i - dl b i) * dl 1 k))
  refine (t.comp fun x => h d _ (tt0 x a b)).congr fun x => ?_
  --> x : Conf N
  --> ⊢ … = u (d + 1) (tt x a b) * ((dl a i - dl b i) * dl 0 k * dx x a b 0 + dx x a b 0 * ((dl a i - dl b i) * dl 0 k) + ((dl a i - dl b i) * dl 1 k * dx x a b 1 + dx x a b 1 * ((dl a i - dl b i) * dl 1 k)))
  generalize dl a i - dl b i = c
  --> c : ℝ
  --> ⊢ c * … = u (d + 1) (tt x a b) * (c * dl 0 k * dx x a b 0 + dx x a b 0 * (c * dl 0 k) + (c * dl 1 k * dx x a b 1 + dx x a b 1 * (c * dl 1 k)))
  fin_cases k <;> simp [dl] <;> ring
structure KOk (K : ℕ → ℕ → ℝ → ℝ) : Prop where
  r : ∀ b, Rad (K b)
  p : ∀ t, 0 ≤ t → 0 ≤ K 0 0 t
lemma KOk.pos (h : KOk K) (x : Conf N) (i) : 0 < 1 + ∑ j ∈ univ.erase i, K 0 0 (tt x i j) :=
  add_pos_of_pos_of_nonneg one_pos (sum_nonneg fun j _ => h.p _ (tt0 ..))
lemma Dchi (h : KOk K) (i a : Fin N) (k) : DD (ee i k) (fun x => chi K x a)
    (fun x => -chi K x a ^ 2 * ∑ b ∈ univ.erase a, (dl a i - dl b i) * (2 * K 0 1 (tt x a b) * dx x a b k)) :=
  (((DD.const 1).add (DD.sum fun b => (h.r 0).D 0 i a b k)).comp fun x =>
    ⟨hasDerivAt_inv (h.pos x a).ne', contDiffAt_inv _ (h.pos x a).ne'⟩).congr fun x => by simp only [chi, inv_pow, zero_add]
lemma sji {i j : Fin N} (h : j ≠ i) (f : Fin N → ℝ) : ∑ b ∈ univ.erase j, (dl j i - dl b i) * f b = - f i := by
  simp [dl, h, h.symm]
lemma Dii (h : KOk K) (i : Fin N) (k) : DD (ee i k) (fun x => chi K x i) (fun x => chi K x i * -YY K x i 0 k) :=
  (Dchi h i i k).congr fun x => by
    --> ⊢ chi K x i * -YY K x i 0 k = -chi K x i ^ 2 * ∑ b ∈ univ.erase i, (dl i i - dl b i) * (2 * K 0 1 (tt x i b) * dx x i b k)
    simp only [YY, mul_sum, ← sum_neg_distrib]
    --> ⊢ ∑ i_1 ∈ univ.erase i, chi K x i * -(chi K x i * (2 * K 0 1 (tt x i i_1) * dx x i i_1 k)) = ∑ i_1 ∈ univ.erase i, -chi K x i ^ 2 * ((dl i i - dl i_1 i) * (2 * K 0 1 (tt x i i_1) * dx x i i_1 k))
    exact sum_congr rfl fun j hj => by simp [dl, ne_of_mem_erase hj]; /-> j : Fin N;  hj : j ∈ univ.erase i  ⊢ chi K x i * (chi K x i * (2 * K 0 1 (tt x i j) * dx x i j k)) = chi K x i ^ 2 * (2 * K 0 1 (tt x i j) * dx x i j k) -/ ring
lemma Dij (h : KOk K) {i j : Fin N} (e : j ≠ i) (k) : DD (ee i k) (fun x => chi K x j)
    (fun x => chi K x j * -(chi K x j * 2 * K 0 1 (tt x i j) * dx x i j k)) :=
  (Dchi h i j k).congr fun x => by rw [sji e, tts x i j, dxs x i j]; /-> ⊢ chi K x j * -(chi K x j * 2 * K 0 1 (tt x i j) * dx x i j k) = -chi K x j ^ 2 * -(2 * K 0 1 (tt x i j) * -dx x i j k) -/ ring
lemma DY (h : KOk K) {i j : Fin N} (e : j ≠ i) (b k l) : DD (ee i k) (fun x => YY K x j b l)
    (fun x => -chi K x j * (2 * K 0 1 (tt x i j) * dx x i j k * YY K x j b l + 2 * K b 1 (tt x i j) * dl l k + 4 * K b 2 (tt x i j) * dx x i j k * dx x i j l)) := by
  have this (c) : DD (ee i k) (fun x => 2 * K b 1 (tt x j c) * dx x j c l) (fun x => (dl j i - dl c i) * (2 * K b 1 (tt x j c) * dl l k + 4 * K b 2 (tt x j c) * dx x j c k * dx x j c l)) :=
    (((DD.const 2).mul ((h.r b).D 1 i j c k)).mul (Ddx i j c k l)).congr fun x => by ring
  refine ((Dij h e k).mul (DD.sum this)).congr fun x => ?_
  --> x : Conf N
  --> ⊢ … = chi K x j * -(chi K x j * 2 * K 0 1 (tt x i j) * dx x i j k) * ∑ i ∈ univ.erase j, 2 * K b 1 (tt x j i) * dx x j i l + chi K x j * ∑ i_1 ∈ univ.erase j, (dl j i - dl i_1 i) * (2 * K b 1 (tt x j i_1) * dl l k + 4 * K b 2 (tt x j i_1) * dx x j i_1 k * dx x j i_1 l)
  rw [sji e]; simp only [tts x i j, dxs x i j, YY]; /-> ⊢ -chi K x j * (2 * K 0 1 (tt x i j) * dx x i j k * (chi K x j * ∑ j_1 ∈ univ.erase j, 2 * K b 1 (tt x j j_1) * dx x j j_1 l) + 2 * K b 1 (tt x i j) * dl l k + …) = … + chi K x j * -(2 * K b 1 (tt x i j) * dl l k + 4 * K b 2 (tt x i j) * -dx x i j k * -dx x i j l) -/ ring
def VV (K : ℕ → ℕ → ℝ → ℝ) (ψ : Conf N → ℝ) (x : Conf N) (i : Fin N) : ℕ → Fin 2 → ℝ
  | 0, k => 100 * fderiv ℝ ψ x (ee i k)
  | b+1, k => ψ x * YY K x i b k
def ib0 (K : ℕ → ℕ → ℝ → ℝ) (u : ℕ → ℝ → ℝ) (p q : ℕ) (t c f : ℝ) (x : Fin 2 → ℝ) (V : ℕ → Fin 2 → ℝ) : ℝ :=
  u 0 t * f * (2 * dot (V 0) x - p * dot (V 1) x) + f^2 * (2 * u 0 t + 2 * t * u 1 t - c * q * 2 * K 0 1 t * t * u 0 t)
def ib1 (K : ℕ → ℕ → ℝ → ℝ) (u w : ℕ → ℝ → ℝ) (p q b : ℕ) (t c f : ℝ) (x : Fin 2 → ℝ) (V : ℕ → Fin 2 → ℝ) (W : Fin 2 → ℝ) : ℝ :=
  u 0 t * (2 * dot (V 0) W - p * dot (V 1) W) + w 0 t * (2 * dot (V 0) x - p * dot (V 1) x) * dot W x
  + f * dot W x * (2 * u 1 t + 3 * w 0 t + 2 * t * w 1 t - c * (q+1) * 2 * K 0 1 t * (u 0 t + t * w 0 t))
  - c * f^2 * (u 0 t * (4 * K b 1 t + 4 * t * K b 2 t) + w 0 t * t * (2 * K b 1 t + 4 * t * K b 2 t))
variable {ψ : Conf N → ℝ} (h : KOk K) (h1 : ContDiff ℝ 1 ψ) (h2 : HasCompactSupport ψ) {i j : Fin N} (e : j ≠ i) (p q : ℕ)
include h h1 h2 e
lemma ibp {g g' : Fin 2 → Conf N → ℝ} (hg : ∀ k, DD (ee i k) (g k) (g' k)) :
    HasI (fun x => ∑ k, chi K x i ^ p * chi K x j ^ q * (ψ x * (2 * VV K ψ x i 0 k - p * VV K ψ x i 1 k) * g k x
      + ψ x ^ 2 * (g' k x - q * chi K x j * 2 * K 0 1 (tt x i j) * dx x i j k * g k x))) 0 := by
  refine HasI.sum0 fun k _ => ?_
  --> k : Fin 2;  x✝ : k ∈ univ  ⊢ HasI (fun x => …) 0
  have d : DD (ee i k) ψ (fun x => VV K ψ x i 0 k) := ⟨h1, fun x => by simp [VV]⟩
  exact ((d.mul (d.mul ((((Dii h i k).pow p).mul ((Dij h e k).pow q)).mul (hg k)))).null h2.mul_right).congr
    (fun x => by simp only [VV]; ring) rfl
lemma ibp0 (hu : Rad u) : HasI (fun x => chi K x i ^ p * chi K x j ^ q *
    ib0 K u p q (tt x i j) (chi K x j) (ψ x) (dx x i j) (VV K ψ x i)) 0 :=
  (ibp h h1 h2 e p q fun k => (hu.D 0 i i j k).mul (Ddx i i j k k)).congr (fun x => by
    simp [ib0, dl, e, tt, dot]; ring) rfl
lemma ibp1 (b) (hu : Rad u) (hw : Rad w) : HasI (fun x => chi K x i ^ p * chi K x j ^ q *
    ib1 K u w p q b (tt x i j) (chi K x j) (ψ x) (dx x i j) (VV K ψ x i) (VV K ψ x j (b+1))) 0 :=
  (ibp h h1 h2 e p q fun k => ((hu.D 0 i i j k).mul (DY h e b k k)).add (((hw.D 0 i i j k).mul (Ddx i i j k k)).mul
    (((Ddx i i j k 0).mul (DY h e b k 0)).add ((Ddx i i j k 1).mul (DY h e b k 1))))).congr (fun x => by
    simp [ib1, dl, e, tt, dot, VV]; ring) rfl
end Lo
end
end

/-! ## L2: positive-definite matrix kernels, and the uniform background -/
section
open MeasureTheory Finset
noncomputable section
namespace Lo
section
open Complex
def gk (a x k : ℝ) : ℂ := cexp (-(1/(4*a)) * k^2 + I * x * k + 0)
variable {a : ℝ} (ha : 0 < a)
include ha
lemma gk_int (x) (m : ℕ) : Integrable fun k : ℝ => (k:ℂ)^m * gk a x k := by
  have := integrable_rpow_mul_exp_neg_mul_sq (b := 1/(4*a)) (by positivity) (s := m) (by linarith [m.cast_nonneg (α := ℝ)])
  --> this : Integrable (fun x => x ^ ↑m * Real.exp (-(1 / (4 * a)) * x ^ 2)) volume
  refine this.mono (by unfold gk; fun_prop) (.of_forall fun k => le_of_eq ?_)
  --> k : ℝ  ⊢ ‖↑k ^ m * gk a x k‖ = ‖k ^ ↑m * Real.exp (-(1 / (4 * a)) * k ^ 2)‖
  simp [gk, norm_exp, sq]
lemma gk0 (x) : ∫ k, gk a x k = (√(4*Real.pi*a) * Real.exp (-a*x^2) : ℝ) := by
  unfold gk
  --> ⊢ ∫ (k : ℝ), cexp (-(1 / (4 * ↑a)) * ↑k ^ 2 + I * ↑x * ↑k + 0) = ↑(√(4 * Real.pi * a) * Real.exp (-a * x ^ 2))
  have : (a:ℂ) ≠ 0 := by simp [ha.ne']
  rw [integral_cexp_quadratic (by simp; positivity), ofReal_mul, Real.sqrt_eq_rpow, ofReal_cpow (by positivity)]
  --> ⊢ (↑Real.pi / - -(1 / (4 * ↑a))) ^ (1 / 2) * cexp (0 - (I * ↑x) ^ 2 / (4 * -(1 / (4 * ↑a)))) = ↑(4 * Real.pi * a) ^ ↑(1 / 2) * ↑(Real.exp (-a * x ^ 2))
  push_cast
  --> ⊢ … = (4 * ↑Real.pi * ↑a) ^ (1 / 2) * cexp (-↑a * ↑x ^ 2)
  congr 2
  --> ⊢ ↑Real.pi / - -(1 / (4 * ↑a)) = 4 * ↑Real.pi * ↑a
  · field_simp
  --> ⊢ 0 - (I * ↑x) ^ 2 / (4 * -(1 / (4 * ↑a))) = -↑a * ↑x ^ 2
  · field_simp; /-> ⊢ 0 - -(I ^ 2 * ↑x ^ 2 * ↑a) = -(↑x ^ 2 * ↑a) -/ simp
lemma gkS (x : ℝ) (m : ℕ) : ∫ k : ℝ, (k:ℂ)^(m+1) * gk a x k =
    2*a*(m * (∫ k : ℝ, (k:ℂ)^(m-1) * gk a x k) + I*x * ∫ k : ℝ, (k:ℂ)^m * gk a x k) := by
  have a0 : (a:ℂ) ≠ 0 := by simp [ha.ne']
  have i (c : ℂ) m := (gk_int ha x m).const_mul c
  --> i : ∀ (c : ℂ) (m : ℕ), Integrable (fun x_1 => c * (↑x_1 ^ m * gk a x x_1)) volume
  have j := ((i m (m-1)).fun_add (i (I*x) m))
  --> j : Integrable (fun i => ↑m * (↑i ^ (m - 1) * gk a x i) + I * ↑x * (↑i ^ m * gk a x i)) volume
  have := integral_eq_zero_of_hasDerivAt_of_integrable (fun k => ?_) (j.fun_add (i (-(1/(2*a))) (m+1))) (gk_int ha x m)
  --> this : ∫ (x_1 : ℝ), ↑m * (↑x_1 ^ (m - 1) * gk a x x_1) + I * ↑x * (↑x_1 ^ m * gk a x x_1) + -(1 / (2 * ↑a)) * (↑x_1 ^ (m + 1) * gk a x x_1) = 0
  · rw [integral_add j (i _ _), integral_add (i _ _) (i _ _)] at this
    --> this : ((∫ (a_1 : ℝ), ↑m * (↑a_1 ^ (m - 1) * gk a x a_1)) + ∫ (a_1 : ℝ), I * ↑x * (↑a_1 ^ m * gk a x a_1)) + ∫ (a_1 : ℝ), -(1 / (2 * ↑a)) * (↑a_1 ^ (m + 1) * gk a x a_1) = 0
    simp only [integral_const_mul] at this
    --> this : ((↑m * ∫ (a_1 : ℝ), ↑a_1 ^ (m - 1) * gk a x a_1) + I * ↑x * ∫ (a_1 : ℝ), ↑a_1 ^ m * gk a x a_1) + -(1 / (2 * ↑a)) * ∫ (a_1 : ℝ), ↑a_1 ^ (m + 1) * gk a x a_1 = 0
    rw [eq_neg_of_add_eq_zero_left this]; /-> ⊢ ∫ (k : ℝ), ↑k ^ (m + 1) * gk a x k = 2 * ↑a * -(-(1 / (2 * ↑a)) * ∫ (a_1 : ℝ), ↑a_1 ^ (m + 1) * gk a x a_1) -/ field_simp
  --> k : ℝ
  --> ⊢ HasDerivAt (fun k => ↑k ^ m * gk a x k) (↑m * (↑k ^ (m - 1) * gk a x k) + I * ↑x * (↑k ^ m * gk a x k) + -(1 / (2 * ↑a)) * (↑k ^ (m + 1) * gk a x k)) k
  · refine (((hasDerivAt_pow m (k:ℂ)).fun_mul ((((hasDerivAt_pow 2 (k:ℂ)).const_mul (-(1/(4*(a:ℂ))))).fun_add ((hasDerivAt_id' (k:ℂ)).const_mul (I*x))).add_const 0).cexp).comp_ofReal).congr_deriv ?_
    --> ⊢ ↑m * ↑k ^ (m - 1) * cexp (-(1 / (4 * ↑a)) * ↑k ^ 2 + I * ↑x * ↑k + 0) + ↑k ^ m * (cexp (-(1 / (4 * ↑a)) * ↑k ^ 2 + I * ↑x * ↑k + 0) * (-(1 / (4 * ↑a)) * (↑2 * ↑k ^ (2 - 1)) + I * ↑x * 1)) = … + …
    unfold gk; push_cast; /-> ⊢ … + ↑k ^ m * (… * (-(1 / (4 * ↑a)) * (2 * ↑k ^ 1) + I * ↑x * 1)) = ↑m * (↑k ^ (m - 1) * cexp (-(1 / (4 * ↑a)) * ↑k ^ 2 + I * ↑x * ↑k + 0)) + I * ↑x * (↑k ^ m * cexp (-(1 / (4 * ↑a)) * ↑k ^ 2 + I * ↑x * ↑k + 0)) + -(1 / (2 * ↑a)) * (↑k ^ (m + 1) * cexp (-(1 / (4 * ↑a)) * ↑k ^ 2 + I * ↑x * ↑k + 0)) -/ ring
lemma gauss2 (x y c0 c1 c2 c3 c4 c5 : ℝ) : HasI (fun k : ℝ × ℝ => Real.exp (-(1/(4*a)) * (k.1^2+k.2^2)) *
    ((c0 + c3*k.1^2 + c4*k.1*k.2 + c5*k.2^2) * Real.cos (k.1*x+k.2*y) + (c1*k.1+c2*k.2) * Real.sin (k.1*x+k.2*y)))
    (4*Real.pi*a * Real.exp (-a*(x*x+y*y)) * (c0 + 2*a*(c1*x+c2*y+c3+c5) - 4*a^2*(c3*x^2+c4*x*y+c5*y^2))) := by
  have p (c : ℂ) (m n : ℕ) : HasI (fun k : ℝ × ℝ => (c * (k.1^m * k.2^n : ℝ) * (gk a x k.1 * gk a y k.2)).re)
      (c * ((∫ k : ℝ, (k:ℂ)^m * gk a x k) * ∫ k : ℝ, (k:ℂ)^n * gk a y k)).re := by
    have i := ((gk_int ha x m).mul_prod (gk_int ha y n)).const_mul c
    --> i : Integrable (fun x_1 => c * (↑x_1.1 ^ m * gk a x x_1.1 * (↑x_1.2 ^ n * gk a y x_1.2))) (volume.prod volume)
    refine HasI.congr ⟨i.re, integral_re i⟩ (fun k => congrArg re (by push_cast; ring)) (congrArg re ?_)
    --> ⊢ c * … = ∫ (x_1 : ℝ × ℝ), c * (↑x_1.1 ^ m * gk a x x_1.1 * (↑x_1.2 ^ n * gk a y x_1.2))
    rw [integral_const_mul, ← integral_prod_mul]; /-> ⊢ c * ∫ (z : ℝ × ℝ), ↑z.1 ^ m * gk a x z.1 * (↑z.2 ^ n * gk a y z.2) ∂volume.prod volume = c * ∫ (a_1 : ℝ × ℝ), ↑a_1.1 ^ m * gk a x a_1.1 * (↑a_1.2 ^ n * gk a y a_1.2) -/ rfl
  refine ((((((p c0 0 0).add (p (-I*c1) 1 0)).add (p (-I*c2) 0 1)).add (p c3 2 0)).add (p c4 1 1)).add (p c5 0 2)).congr (fun k => ?_) ?_
  --> k : ℝ × ℝ
  --> ⊢ … = (↑c0 * ↑(k.1 ^ 0 * k.2 ^ 0) * (gk a x k.1 * gk a y k.2)).re + (-I * ↑c1 * ↑(k.1 ^ 1 * k.2 ^ 0) * (gk a x k.1 * gk a y k.2)).re + (-I * ↑c2 * ↑(k.1 ^ 0 * k.2 ^ 1) * (gk a x k.1 * gk a y k.2)).re + (↑c3 * ↑(k.1 ^ 2 * k.2 ^ 0) * (gk a x k.1 * gk a y k.2)).re + (↑c4 * ↑(k.1 ^ 1 * k.2 ^ 1) * (gk a x k.1 * gk a y k.2)).re + (↑c5 * ↑(k.1 ^ 0 * k.2 ^ 2) * (gk a x k.1 * gk a y k.2)).re
  · have : gk a x k.1 * gk a y k.2 = Real.exp (-(1/(4*a)) * (k.1^2+k.2^2)) * (Real.cos (k.1*x+k.2*y) + Real.sin (k.1*x+k.2*y) * I) := by
      push_cast; rw [← exp_mul_I, gk, gk, ← exp_add, ← exp_add]; congr 1; /-> ⊢ -(1 / (4 * ↑a)) * ↑k.1 ^ 2 + I * ↑x * ↑k.1 + 0 + (-(1 / (4 * ↑a)) * ↑k.2 ^ 2 + I * ↑y * ↑k.2 + 0) = -(1 / (4 * ↑a)) * (↑k.1 ^ 2 + ↑k.2 ^ 2) + (↑k.1 * ↑x + ↑k.2 * ↑y) * I -/ ring
    rw [this]
    generalize Real.exp _ = E, Real.cos _ = C, Real.sin _ = S
    --> E C S : ℝ
    --> ⊢ E * (… * C + (c1 * k.1 + c2 * k.2) * S) = (↑c0 * ↑(k.1 ^ 0 * k.2 ^ 0) * (↑E * (↑C + ↑S * I))).re + (-I * ↑c1 * ↑(k.1 ^ 1 * k.2 ^ 0) * (↑E * (↑C + ↑S * I))).re + (-I * ↑c2 * ↑(k.1 ^ 0 * k.2 ^ 1) * (↑E * (↑C + ↑S * I))).re + (↑c3 * ↑(k.1 ^ 2 * k.2 ^ 0) * (↑E * (↑C + ↑S * I))).re + (↑c4 * ↑(k.1 ^ 1 * k.2 ^ 1) * (↑E * (↑C + ↑S * I))).re + (↑c5 * ↑(k.1 ^ 0 * k.2 ^ 2) * (↑E * (↑C + ↑S * I))).re
    simp [sq]; /-> ⊢ E * ((c0 + c3 * (k.1 * k.1) + c4 * k.1 * k.2 + c5 * (k.2 * k.2)) * C + (c1 * k.1 + c2 * k.2) * S) = c0 * (E * C) + c1 * k.1 * (E * S) + c2 * k.2 * (E * S) + c3 * (k.1 * k.1) * (E * C) + c4 * (k.1 * k.2) * (E * C) + c5 * (k.2 * k.2) * (E * C) -/ ring
  · have g1 (x) := gkS ha x 0
    --> g1 : ∀ (x : ℝ), ∫ (k : ℝ), ↑k ^ (0 + 1) * gk a x k = 2 * ↑a * ((↑0 * ∫ (k : ℝ), ↑k ^ (0 - 1) * gk a x k) + I * ↑x * ∫ (k : ℝ), ↑k ^ 0 * gk a x k)
    --> ⊢ (long)
    have g2 (x) := gkS ha x 1
    --> g2 : ∀ (x : ℝ), ∫ (k : ℝ), ↑k ^ (1 + 1) * gk a x k = 2 * ↑a * ((↑1 * ∫ (k : ℝ), ↑k ^ (1 - 1) * gk a x k) + I * ↑x * ∫ (k : ℝ), ↑k ^ 1 * gk a x k)
    --> ⊢ (long)
    simp only [Nat.reduceAdd, Nat.reduceSub] at g1 g2
    --> g1 : ∀ (x : ℝ), ∫ (k : ℝ), ↑k ^ 1 * gk a x k = 2 * ↑a * ((↑0 * ∫ (k : ℝ), ↑k ^ 0 * gk a x k) + …)
    --> g2 : ∀ (x : ℝ), ∫ (k : ℝ), ↑k ^ 2 * gk a x k = 2 * ↑a * ((↑1 * ∫ (k : ℝ), ↑k ^ 0 * gk a x k) + …)
    --> ⊢ (long)
    simp only [g2, g1, pow_zero, one_mul, gk0 ha]
    rw [show -a*(x*x+y*y) = -a*x^2 + -a*y^2 by ring, Real.exp_add]
    nth_rw 1 [← Real.mul_self_sqrt (show 0 ≤ 4*Real.pi*a by positivity)]
    generalize Real.exp (-a*x^2) = E, Real.exp (-a*y^2) = F, √_ = S
    --> E F S : ℝ  ⊢ (long)
    simp; /-> ⊢ S * S * (E * F) * … = c0 * (S * E * (S * F)) + c1 * (2 * a * (x * (S * E)) * (S * F)) + c2 * (S * E * (2 * a * (y * (S * F)))) + c3 * (2 * a * (S * E + -(x * (2 * a * (x * (S * E))))) * (S * F)) + -(c4 * (2 * a * (x * (S * E)) * (2 * a * (y * (S * F))))) + c5 * (S * E * (2 * a * (S * F + -(y * (2 * a * (y * (S * F))))))) -/ ring
end
def Psd (n : ℕ) (m : ℕ → ℕ → ℝ) : Prop := … (left out)
lemma sum_flat (A n : ℕ) (f : ℕ → ℕ → ℝ) : ∑ a ∈ range A, ∑ p ∈ range n, f a p = ∑ i ∈ range (A*n), f (i/n) (i%n) := by
  induction A with
  | zero => simp
  | succ A ih =>
    rw [sum_range_succ, ih, add_mul, one_mul, sum_range_add]
    congr 1
    refine sum_congr rfl fun p hp => ?_
    rw [mem_range] at hp
    rw [mul_comm, Nat.mul_add_div (by omega), Nat.mul_add_mod, Nat.div_eq_of_lt hp, Nat.mod_eq_of_lt hp]; rfl
lemma sum4 {α β γ δ : Type} (s : Finset α) (t : Finset β) (u : Finset γ) (v : Finset δ) (f : α → β → γ → δ → ℝ) :
    ∑ a ∈ s, ∑ b ∈ t, ∑ c ∈ u, ∑ d ∈ v, f a b c d = ∑ c ∈ u, ∑ d ∈ v, ∑ a ∈ s, ∑ b ∈ t, f a b c d := …  -- left out, as it's much like another proof
lemma Psd.cos {A n N : ℕ} {M : ℕ → ℕ → ℕ → ℕ → ℝ} (h : Psd (A*n) fun i j => M (i/n) (j/n) (i%n) (j%n))
    (u f : Fin N → ℕ → ℝ) (c : Fin N → ℝ) : 0 ≤ ∑ i, ∑ j, ∑ p ∈ range A, ∑ q ∈ range A, c i ^ p * c j ^ q *
      ∑ a ∈ range n, ∑ b ∈ range n, u i a * M p q a b * u j b * Real.cos (f i a - f j b) := by
  refine (add_nonneg (h fun k => ∑ i, c i ^ (k/n) * u i (k%n) * Real.cos (f i (k%n))) (h fun k => ∑ i, c i ^ (k/n) * u i (k%n) * Real.sin (f i (k%n)))).trans_eq ?_
  simp only [sum_mul]
  simp only [mul_sum, ← sum_add_distrib]
  rw [sum4]
  refine sum_congr rfl fun i _ => sum_congr rfl fun j _ => ?_
  --> i : Fin N;  x✝¹ : i ∈ univ;  j : Fin N;  x✝ : j ∈ univ  ⊢ (long)
  symm
  rw [sum_congr rfl fun _ _ => sum_comm, sum_flat]
  refine sum_congr rfl fun k _ => ?_
  --> k : ℕ;  x✝ : k ∈ range (A * n)  ⊢ (long)
  rw [sum_flat]
  exact sum_congr rfl fun k _ => by rw [Real.cos_sub]; /-> x✝¹ : k✝ ∈ range (A * n)  ⊢ (long) -/ ring
lemma polar (x y : ℝ) : ∃ r c s : ℝ, 0 ≤ r ∧ x = r*c ∧ y = r*s ∧ s^2 = 1-c^2 :=
  ⟨_, _, _, norm_nonneg _, (Complex.norm_mul_cos_arg ⟨x,y⟩).symm, (Complex.norm_mul_sin_arg ⟨x,y⟩).symm, Real.sin_sq _⟩
def fr (f c s : ℝ) (V : ℕ → Fin 2 → ℝ) : ℕ → ℝ
  | 0 => f
  | a+1 => V a 0 * c + V a 1 * s
def pdk (nv : ℕ) (F : ℕ → ℕ → ℕ → ℝ) (f : ℝ) (x : Fin 2 → ℝ) (V W : ℕ → Fin 2 → ℝ) : ℝ :=
  F 0 0 0 * f^2 + ∑ a ∈ range nv, (F 1 a 0 * (f * dot (V a) x) + ∑ b ∈ range nv, (F 2 a b * dot (V a) (W b) + F 3 a b * (dot (V a) x * dot (W b) x)))
def pdh (nv : ℕ) (F : ℕ → ℕ → ℕ → ℝ) (e f : ℝ) (k : ℝ × ℝ) (C S : ℝ) (V W : ℕ → Fin 2 → ℝ) : ℝ :=
  F 0 0 0 * f^2 * C + ∑ a ∈ range nv, (F 1 a 0 * f * (V a 0 * k.1 + V a 1 * k.2) / (2*e) * S + ∑ b ∈ range nv,
    ((F 2 a b + F 3 a b / (2*e)) * dot (V a) (W b) - F 3 a b / (4*e^2) * (V a 0 * k.1 + V a 1 * k.2) * (W b 0 * k.1 + W b 1 * k.2)) * C)
lemma pd_int {e : ℝ} (he : 0 < e) (nv F f x V W) : HasI (fun k : ℝ × ℝ => Real.exp (-(1/(4*e)) * (k.1^2+k.2^2)) / e *
    pdh nv F e f k (Real.cos (k.1*x 0+k.2*x 1)) (Real.sin (k.1*x 0+k.2*x 1)) V W) (4*Real.pi * Real.exp (-e * dot x x) * pdk nv F f x V W) := by
  unfold pdh pdk
  simp only [mul_add (_ / e), mul_add (4*Real.pi*_), mul_sum]
  have g := gauss2 he (x 0) (x 1)
  --> g : ∀ (c0 c1 c2 c3 c4 c5 : ℝ), HasI (fun k => Real.exp (-(1 / (4 * e)) * (k.1 ^ 2 + k.2 ^ 2)) * ((c0 + c3 * k.1 ^ 2 + c4 * k.1 * k.2 + c5 * k.2 ^ 2) * Real.cos (k.1 * x 0 + k.2 * x 1) + (c1 * k.1 + c2 * k.2) * Real.sin (k.1 * x 0 + k.2 * x 1))) (4 * Real.pi * e * Real.exp (-e * (x 0 * x 0 + x 1 * x 1)) * (c0 + 2 * e * (c1 * x 0 + c2 * x 1 + c3 + c5) - 4 * e ^ 2 * (c3 * x 0 ^ 2 + c4 * x 0 * x 1 + c5 * x 1 ^ 2)))
  --> ⊢ (long)
  refine .add ?_ (.sum fun a _ => .add ?_ (.sum fun b _ => ?_))
  --> ⊢ HasI (fun k => … * (F 0 0 0 * f ^ 2 * Real.cos (k.1 * x 0 + k.2 * x 1))) (… * (F 0 0 0 * f ^ 2))
  · exact (g (F 0 0 0 * f^2/e) 0 0 0 0 0).congr (fun k => by ring) (by unfold dot; field_simp; /-> ⊢ F 0 0 0 * f ^ 2 = F 0 0 0 * f ^ 2 + e ^ 2 * 2 * 0 * (x 0 + x 1 + 1 + 1) - 4 * e ^ 3 * 0 * (x 0 * (x 0 + x 1) + x 1 ^ 2) -/ ring)
  --> a : ℕ;  x✝ : a ∈ range nv
  --> ⊢ HasI (fun k => … * (F 1 a 0 * f * (V a 0 * k.1 + V a 1 * k.2) / (2 * e) * Real.sin (k.1 * x 0 + k.2 * x 1))) (… * (F 1 a 0 * (f * dot (V a) x)))
  · exact ((g 0 (V a 0) (V a 1) 0 0 0).mul (F 1 a 0 * f/2/e^2)).congr (fun k => by ring) (by unfold dot; field_simp; /-> ⊢ e * F 1 a 0 * f * (x 0 * V a 0 + x 1 * V a 1) * 2 = F 1 a 0 * f * (0 + e * 2 * (x 0 * V a 0 + x 1 * V a 1 + 0 + 0) - 4 * e ^ 2 * 0 * (x 0 * (x 0 + x 1) + x 1 ^ 2)) -/ ring)
  --> a : ℕ;  x✝¹ : a ∈ range nv;  b : ℕ;  x✝ : b ∈ range nv
  --> ⊢ HasI (fun k => … * (((F 2 a b + F 3 a b / (2 * e)) * dot (V a) (W b) - F 3 a b / (4 * e ^ 2) * (V a 0 * k.1 + V a 1 * k.2) * (W b 0 * k.1 + W b 1 * k.2)) * Real.cos (k.1 * x 0 + k.2 * x 1))) (… * (F 2 a b * dot (V a) (W b)) + 4 * Real.pi * Real.exp (-e * dot x x) * (F 3 a b * (dot (V a) x * dot (W b) x)))
  · exact ((g ((F 2 a b + F 3 a b / (2*e)) * dot (V a) (W b)/e) 0 0 0 0 0).add ((g 0 0 0 (V a 0 * W b 0) (V a 0 * W b 1 + V a 1 * W b 0) (V a 1 * W b 1)).mul (-F 3 a b/4/e^3))).congr (fun k => by ring) (by unfold dot; field_simp; ring)
def FC (F : ℕ → ℕ → ℕ → ℝ) (e : ℝ) (s m a b : ℕ) : ℝ :=
  if b = 0 then (if a = 0 then (if m = 0 then F 0 0 0 else 0) else (if m = 1 ∧ s = 0 then F 1 (a-1) 0 / (2*e) else 0))
  else if a = 0 then 0 else if m = 0 then F 2 (a-1) (b-1) + F 3 (a-1) (b-1) / (2*e) else if m = 2 ∧ s = 0 then -F 3 (a-1) (b-1) / (4*e^2) else 0
lemma pd_frame (nv F e f V W) (r c s u v : ℝ) (h : s^2 = 1-c^2) : pdh nv F e f (r*c,r*s) (Real.cos (u-v)) (Real.sin (u-v)) V W =
    ∑ a ∈ range (nv+1), ∑ b ∈ range (nv+1), (fr f c s V a * (∑ m ∈ range 3, r^m * FC F e 0 m a b) * fr f c s W b +
      fr 0 (-s) c V a * (∑ m ∈ range 3, r^m * FC F e 1 m a b) * fr 0 (-s) c W b) * Real.cos ((if a = 0 then u else u-Real.pi/2) - (if b = 0 then v else v-Real.pi/2)) := by
  simp only [sum_range_succ' _ nv]
  rw [pdh, add_comm]
  congr 1
  · refine sum_congr rfl fun a _ => ?_
    --> a : ℕ;  x✝ : a ∈ range nv  ⊢ (long)
    rw [add_comm]; congr 1
    · refine sum_congr rfl fun b _ => ?_
      --> b : ℕ;  x✝ : b ∈ range nv  ⊢ (long)
      simp [sum_range_succ, FC, fr, dot]; left
      --> ⊢ (F 2 a b + F 3 a b / (2 * e)) * (V a 0 * W b 0 + V a 1 * W b 1) - F 3 a b / (4 * e ^ 2) * (V a 0 * (r * c) + V a 1 * (r * s)) * (W b 0 * (r * c) + W b 1 * (r * s)) = (V a 0 * c + V a 1 * s) * (F 2 a b + F 3 a b / (2 * e) + r ^ 2 * (-F 3 a b / (4 * e ^ 2))) * (W b 0 * c + W b 1 * s) + (-(V a 0 * s) + V a 1 * c) * (F 2 a b + F 3 a b / (2 * e)) * (-(W b 0 * s) + W b 1 * c)
      linear_combination -(F 2 a b + F 3 a b / (2*e)) * (V a 0 * W b 0 + V a 1 * W b 1) * h
    --> ⊢ F 1 a 0 * f * (V a 0 * (r * c, r * s).1 + V a 1 * (r * c, r * s).2) / (2 * e) * Real.sin (u - v) = ((fr f c s V (a + 1) * ∑ m ∈ range 3, r ^ m * FC F e 0 m (a + 1) 0) * fr f c s W 0 + (fr 0 (-s) c V (a + 1) * ∑ m ∈ range 3, r ^ m * FC F e 1 m (a + 1) 0) * fr 0 (-s) c W 0) * Real.cos ((if a + 1 = 0 then u else u - Real.pi / 2) - if True then v else v - Real.pi / 2)
    · simp [sum_range_succ, FC, fr, sub_right_comm u (Real.pi/2), Real.cos_sub_pi_div_two]; left; /-> ⊢ F 1 a 0 * f * (V a 0 * (r * c) + V a 1 * (r * s)) / (2 * e) = (V a 0 * c + V a 1 * s) * (r * (F 1 a 0 / (2 * e))) * f -/ ring
  · simp [sum_range_succ, FC, fr]; left; /-> ⊢ F 0 0 0 * f ^ 2 = f * F 0 0 0 * f -/ ring
def gs (G : ℕ) (e c : ℕ → ℝ) (t : ℝ) : ℝ := ∑ n ∈ range G, c n * Real.exp (-e n * t)
def FM (G : ℕ) (e : ℕ → ℝ) (C : ℕ → ℕ → ℕ → ℕ → ℕ → ℕ → ℝ) (r : ℝ) (s p q a b : ℕ) : ℝ :=
  ∑ m ∈ range 3, r^m * gs G (fun n => 1/(4*e n)) (fun n => FC (C n p q) (e n) s m a b / e n) (r^2)
theorem pd_pos {N G A nv : ℕ} {e : ℕ → ℝ} {C} (he : ∀ n < G, 0 < e n)
    (h : ∀ r, 0 ≤ r → ∀ s < 2, Psd (A*(nv+1)) fun i j => FM G e C r s (i/(nv+1)) (j/(nv+1)) (i%(nv+1)) (j%(nv+1)))
    (x : Conf N) (z : Fin N → ℝ) (f : ℝ) (V : Fin N → ℕ → Fin 2 → ℝ) :
    0 ≤ ∑ i, ∑ j, ∑ p ∈ range A, ∑ q ∈ range A, z i ^ p * z j ^ q * ∑ n ∈ range G, Real.exp (-e n * tt x i j) * pdk nv (C n p q) f (dx x i j) (V i) (V j) := by
  have I := HasI.sum fun i (_ : i ∈ univ) => .sum fun j (_ : j ∈ univ) => .sum fun p (_ : p ∈ range A) => .sum fun q (_ : q ∈ range A) =>
    (HasI.sum fun n hn => pd_int (he n (mem_range.1 hn)) nv (C n p q) f (dx x i j) (V i) (V j)).mul (z i ^ p * z j ^ q)
  refine nonneg_of_mul_nonneg_right (((integral_nonneg ?_).trans_eq I.2).trans_eq ?_) (show 0 < 4*Real.pi by positivity)
  swap
  --> ⊢ ∑ i, ∑ i_1, ∑ i_2 ∈ range A, ∑ i_3 ∈ range A, z i ^ i_2 * z i_1 ^ i_3 * ∑ i_4 ∈ range G, 4 * Real.pi * Real.exp (-e i_4 * dot (dx x i i_1) (dx x i i_1)) * pdk nv (C i_4 i_2 i_3) f (dx x i i_1) (V i) (V i_1) = 4 * Real.pi * …
  · simp only [mul_sum]
    --> ⊢ ∑ x_1, ∑ x_2, ∑ x_3 ∈ range A, ∑ x_4 ∈ range A, ∑ i ∈ range G, z x_1 ^ x_3 * z x_2 ^ x_4 * (4 * Real.pi * Real.exp (-e i * dot (dx x x_1 x_2) (dx x x_1 x_2)) * pdk nv (C i x_3 x_4) f (dx x x_1 x_2) (V x_1) (V x_2)) = ∑ x_1, ∑ x_2, ∑ x_3 ∈ range A, ∑ x_4 ∈ range A, ∑ i ∈ range G, 4 * Real.pi * (z x_1 ^ x_3 * z x_2 ^ x_4 * (Real.exp (-e i * tt x x_1 x_2) * pdk nv (C i x_3 x_4) f (dx x x_1 x_2) (V x_1) (V x_2)))
    iterate 5 refine sum_congr rfl fun _ _ => ?_
    --> x✝⁹ : Fin N;  x✝⁸ : x✝⁹ ∈ univ;  x✝⁷ : Fin N;  x✝⁶ : x✝⁷ ∈ univ;  x✝⁴ : x✝⁵ ∈ range A
    --> x✝² : x✝³ ∈ range A;  x✝ : x✝¹ ∈ range G
    --> ⊢ z x✝⁹ ^ x✝⁵ * z x✝⁷ ^ x✝³ * (4 * Real.pi * Real.exp (-e x✝¹ * dot (dx x x✝⁹ x✝⁷) (dx x x✝⁹ x✝⁷)) * pdk nv (C x✝¹ x✝⁵ x✝³) f (dx x x✝⁹ x✝⁷) (V x✝⁹) (V x✝⁷)) = 4 * Real.pi * (z x✝⁹ ^ x✝⁵ * z x✝⁷ ^ x✝³ * (Real.exp (-e x✝¹ * tt x x✝⁹ x✝⁷) * pdk nv (C x✝¹ x✝⁵ x✝³) f (dx x x✝⁹ x✝⁷) (V x✝⁹) (V x✝⁷)))
    unfold tt; /-> ⊢ … = 4 * Real.pi * (z x✝⁹ ^ x✝⁵ * z x✝⁷ ^ x✝³ * (Real.exp (-e x✝¹ * dot (dx x x✝⁹ x✝⁷) (dx x x✝⁹ x✝⁷)) * …)) -/ ring
  --> ⊢ 0 ≤ fun x_1 => ∑ i, ∑ i_1, ∑ i_2 ∈ range A, ∑ i_3 ∈ range A, z i ^ i_2 * z i_1 ^ i_3 * ∑ i_4 ∈ range G, Real.exp (-(1 / (4 * e i_4)) * (x_1.1 ^ 2 + x_1.2 ^ 2)) / e i_4 * pdh nv (C i_4 i_2 i_3) (e i_4) f x_1 (Real.cos (x_1.1 * dx x i i_1 0 + x_1.2 * dx x i i_1 1)) (Real.sin (x_1.1 * dx x i i_1 0 + x_1.2 * dx x i i_1 1)) (V i) (V i_1)
  clear I
  rintro ⟨k, l⟩
  --> k l : ℝ  ⊢ 0 (k, l) ≤ (fun x_1 => …) (k, l)
  obtain ⟨r, c, s, hr, rfl, rfl, hs⟩ := polar k l
  --> r c s : ℝ;  hr : 0 ≤ r;  hs : s ^ 2 = 1 - c ^ 2  ⊢ 0 (r * c, r * s) ≤ … (r * c, r * s)
  let u (i) := (r*c*x i 0 + r*s*x i 1)/100
  have e1 (i j) : r*c*dx x i j 0 + r*s*dx x i j 1 = u i - u j := by unfold dx u; /-> ⊢ r * c * (((x i).ofLp 0 - (x j).ofLp 0) / 100) + r * s * (((x i).ofLp 1 - (x j).ofLp 1) / 100) = (r * c * (x i).ofLp 0 + r * s * (x i).ofLp 1) / 100 - (r * c * (x j).ofLp 0 + r * s * (x j).ofLp 1) / 100 -/ ring
  have e2 : (r*c)^2+(r*s)^2 = r^2 := by linear_combination r^2*hs
  simp only [e1, e2, pd_frame _ _ _ _ _ _ _ _ _ _ _ hs, Pi.zero_apply]
  refine (add_nonneg ((h r hr 0 (by simp)).cos (fun i => fr f c s (V i)) (fun i a => if a = 0 then u i else u i-Real.pi/2) z)
    ((h r hr 1 (by simp)).cos (fun i => fr 0 (-s) c (V i)) (fun i a => if a = 0 then u i else u i-Real.pi/2) z)).trans_eq ?_
  simp only [← sum_add_distrib, ← mul_add]
  iterate 4 refine sum_congr rfl fun _ _ => ?_
  --> x✝⁷ : Fin N;  x✝⁶ : x✝⁷ ∈ univ;  x✝⁵ : Fin N;  x✝⁴ : x✝⁵ ∈ univ;  x✝² : x✝³ ∈ range A
  --> x✝ : x✝¹ ∈ range A  ⊢ (long)
  congr 1
  simp only [mul_sum (range (nv+1))]
  iterate 2 (rw [sum_comm (s := range G)]; refine sum_congr rfl fun _ _ => ?_)
  --> x✝¹⁰ : x✝¹¹ ∈ univ;  x✝⁸ : x✝⁹ ∈ univ;  x✝⁶ : x✝⁷ ∈ range A;  x✝⁴ : x✝⁵ ∈ range A
  --> x✝² : x✝³ ∈ range (nv + 1);  x✝ : x✝¹ ∈ range (nv + 1)  ⊢ (long)
  simp only [FM, gs, sum_range_succ, sum_range_zero, zero_add]
  simp only [mul_sum, sum_mul, ← sum_add_distrib]
  exact sum_congr rfl fun _ _ => by ring

def g1 (a y : ℝ) : ℝ := Real.exp (-(2*a)*y^2) / √(Real.pi/(2*a))
lemma g1I {a : ℝ} (ha : 0 < a) : HasI (g1 a) 1 :=
  ⟨(integrable_exp_neg_mul_sq (by positivity)).div_const _, by unfold g1; rw [integral_div, integral_gaussian]; /-> ⊢ √(Real.pi / (2 * a)) / √(Real.pi / (2 * a)) = 1 -/ exact div_self (by positivity)⟩
lemma g1g1 {a : ℝ} (ha : 0 < a) (u v : ℝ) : HasI (fun y => g1 a (y-u) * g1 a (y-v)) (Real.exp (-a*(u-v)^2) / (Real.pi/(2*a)) * √(Real.pi/(4*a))) := by
  have : HasI (fun y => Real.exp (-(4*a)*(y-(u+v)/2)^2)) √(Real.pi/(4*a)) :=
    ⟨(integrable_exp_neg_mul_sq (by positivity)).comp_sub_right _, by rw [integral_sub_right_eq_self (fun y => Real.exp (-(4*a)*y^2)), integral_gaussian]⟩
  refine (this.mul _).congr (fun y => ?_) rfl
  --> y : ℝ  ⊢ g1 a (y - u) * g1 a (y - v) = … * Real.exp (-(4 * a) * (y - (u + v) / 2) ^ 2)
  rw [g1, g1, div_mul_div_comm, Real.mul_self_sqrt (by positivity), div_mul_eq_mul_div, ← Real.exp_add, ← Real.exp_add]
  --> ⊢ Real.exp (-(2 * a) * (y - u) ^ 2 + -(2 * a) * (y - v) ^ 2) / (Real.pi / (2 * a)) = Real.exp (-a * (u - v) ^ 2 + -(4 * a) * (y - (u + v) / 2) ^ 2) / (Real.pi / (2 * a))
  congr 2; /-> ⊢ -(2 * a) * (y - u) ^ 2 + -(2 * a) * (y - v) ^ 2 = -a * (u - v) ^ 2 + -(4 * a) * (y - (u + v) / 2) ^ 2 -/ ring
lemma _root_.HasI.prod {f g : ℝ → ℝ} {v w} (h : HasI f v) (k : HasI g w) : HasI (fun y : ℝ × ℝ => f y.1 * g y.2) (v*w) :=
  ⟨h.1.mul_prod k.1, by rw [← h.2, ← k.2]; /-> ⊢ ∫ (x : ℝ × ℝ), (fun y => f y.1 * g y.2) x = (∫ (x : ℝ), f x) * ∫ (x : ℝ), g x -/ exact integral_prod_mul f g⟩
theorem backg {a δ : ℝ} (ha : 0 < a) (hδ : 0 < δ) : ∃ R, ∀ N (x : Conf N) (S : Space), (∀ k, 0 ≤ S k) → x ∈ box N S → ∀ (l : Fin N → ℝ) (σ : ℝ),
    ∑ i, (2*σ*l i - 2*δ*|2*σ*l i|) - σ^2 * ((S 0/100+2*R) * (S 1/100+2*R)) ≤ ∑ i, ∑ j, l i * l j * (a/Real.pi * Real.exp (-a * tt x i j)) := by
  have t := intervalIntegral_tendsto_integral (g1I ha).1 Filter.tendsto_neg_atTop_atBot Filter.tendsto_id
  --> t : Filter.Tendsto (fun i => ∫ (x : ℝ) in -i..id i, g1 a x) Filter.atTop (nhds (∫ (x : ℝ), g1 a x ∂volume))
  rw [(g1I ha).2] at t
  --> t : Filter.Tendsto (fun i => ∫ (x : ℝ) in -i..id i, g1 a x) Filter.atTop (nhds 1)
  obtain ⟨R, hR, R0⟩ := ((t.eventually_const_lt (show 1-δ < 1 by linarith)).and (Filter.eventually_ge_atTop 0)).exists
  --> R : ℝ;  hR : 1 - δ < ∫ (x : ℝ) in -R..id R, g1 a x;  R0 : 0 ≤ R
  refine ⟨R, fun N x S hS hx l σ => ?_⟩
  --> N : ℕ;  x : Conf N;  S : Space;  hS : ∀ (k : Fin 2), 0 ≤ S.ofLp k;  hx : x ∈ _root_.box N S
  --> l : Fin N → ℝ;  σ : ℝ
  let B (k) := Set.Ioc (-R) (S k/100+R)
  let b (k) : ℝ → ℝ := (B k).indicator fun _ => 1
  have hb (k) : HasI (b k) (S k/100+2*R) := ⟨(integrable_indicator_iff measurableSet_Ioc).2 (by simp), by
    --> k : Fin 2  ⊢ ∫ (x : ℝ), b k x = S.ofLp k / 100 + 2 * R
    have := hS k
    --> this : 0 ≤ S.ofLp k
    rw [integral_indicator measurableSet_Ioc, setIntegral_const, Real.volume_real_Ioc_of_le (by linarith)]; simp; /-> ⊢ S.ofLp k / 100 + R + R = S.ofLp k / 100 + 2 * R -/ ring⟩
  let w (i k) := ∫ y in B k, g1 a (y - x i k/100)
  have gi (u) := (g1I ha).1.comp_sub_right u
  --> gi : ∀ (u : ℝ), Integrable (fun t => g1 a (t - u)) volume
  have g0 (y) : 0 ≤ g1 a y := by unfold g1; /-> ⊢ 0 ≤ Real.exp (-(2 * a) * y ^ 2) / √(Real.pi / (2 * a)) -/ positivity
  have hw (i k) : HasI (fun y => b k y * g1 a (y - x i k/100)) (w i k) :=
    HasI.congr ⟨(gi _).indicator measurableSet_Ioc, integral_indicator measurableSet_Ioc⟩ (fun y => by simp [b, B, Set.indicator]) rfl
  have w1 (i k) : w i k ≤ 1 := (setIntegral_le_integral (gi _) (.of_forall fun _ => g0 _)).trans_eq (by rw [integral_sub_right_eq_self, (g1I ha).2])
  have w0 (i k) : 0 ≤ w i k := integral_nonneg fun _ => g0 _
  have w2 (i k) : 1-δ ≤ w i k := by
    obtain ⟨h1, h2⟩ := hx i k
    --> h1 : 0 ≤ (x i).ofLp k;  h2 : (x i).ofLp k ≤ S.ofLp k
    unfold w B
    --> ⊢ 1 - δ ≤ ∫ (y : ℝ) in Set.Ioc (-R) (S.ofLp k / 100 + R), g1 a (y - (x i).ofLp k / 100)
    rw [← intervalIntegral.integral_of_le (by linarith), intervalIntegral.integral_comp_sub_right]
    --> ⊢ 1 - δ ≤ ∫ (x : ℝ) in -R - (x i).ofLp k / 100..S.ofLp k / 100 + R - (x i).ofLp k / 100, g1 a x
    exact hR.le.trans (intervalIntegral.integral_mono_interval (by linarith) (by simpa) (by simp; linarith) (.of_forall g0) (g1I ha).1.intervalIntegrable)
  have := HasI.le ((HasI.sum fun i (_ : i ∈ univ) => ((hw i 0).prod (hw i 1)).mul (2*σ*l i)).add (((hb 0).prod (hb 1)).mul (-σ^2)))
    (HasI.sum fun i (_ : i ∈ univ) => .sum fun j (_ : j ∈ univ) => ((g1g1 ha (x i 0/100) (x j 0/100)).prod (g1g1 ha (x i 1/100) (x j 1/100))).mul (l i * l j)) (.of_forall fun y => ?_)
  --> this : ∑ i, 2 * σ * l i * (w i 0 * w i 1) + -σ ^ 2 * ((S.ofLp 0 / 100 + 2 * R) * (S.ofLp 1 / 100 + 2 * R)) ≤ ∑ i, ∑ i_1, l i * l i_1 * (Real.exp (-a * ((x i).ofLp 0 / 100 - (x i_1).ofLp 0 / 100) ^ 2) / (Real.pi / (2 * a)) * √(Real.pi / (4 * a)) * (Real.exp (-a * ((x i).ofLp 1 / 100 - (x i_1).ofLp 1 / 100) ^ 2) / (Real.pi / (2 * a)) * √(Real.pi / (4 * a))))
  · refine le_trans ?_ (this.trans_eq (sum_congr rfl fun i _ => sum_congr rfl fun j _ => ?_))
    --> ⊢ … ≤ ∑ i, 2 * σ * l i * (w i 0 * w i 1) + -σ ^ 2 * ((S.ofLp 0 / 100 + 2 * R) * (S.ofLp 1 / 100 + 2 * R))
    · rw [neg_mul, ← sub_eq_add_neg]
      --> ⊢ … ≤ ∑ i, 2 * σ * l i * (w i 0 * w i 1) - σ ^ 2 * …
      gcongr with i
      --> i : Fin N;  a✝ : i ∈ univ  ⊢ 2 * σ * l i - 2 * δ * |2 * σ * l i| ≤ 2 * σ * l i * (w i 0 * w i 1)
      have h1 : w i 0 * w i 1 ≤ 1 := mul_le_one₀ (w1 _ _) (w0 _ _) (w1 _ _)
      have h2 : 1-2*δ ≤ w i 0 * w i 1 := by nlinarith [w1 i 0, w1 i 1, w2 i 0, w2 i 1]
      nlinarith only [h1, h2, mul_nonneg (sub_nonneg.2 h1) (sub_nonneg.2 (le_abs_self (2*σ*l i))), mul_nonneg (sub_nonneg.2 h2) (abs_nonneg (2*σ*l i))]
    --> i : Fin N;  x✝¹ : i ∈ univ;  j : Fin N;  x✝ : j ∈ univ
    --> ⊢ l i * l j * (Real.exp (-a * ((x i).ofLp 0 / 100 - (x j).ofLp 0 / 100) ^ 2) / (Real.pi / (2 * a)) * √(Real.pi / (4 * a)) * (Real.exp (-a * ((x i).ofLp 1 / 100 - (x j).ofLp 1 / 100) ^ 2) / (Real.pi / (2 * a)) * √(Real.pi / (4 * a)))) = …
    · rw [mul_mul_mul_comm _ (√_), Real.mul_self_sqrt (by positivity), show -a * tt x i j = -a*(x i 0/100-x j 0/100)^2 + -a*(x i 1/100-x j 1/100)^2 by unfold tt dot dx; ring, Real.exp_add]
      --> ⊢ l i * l j * (… * (… / (Real.pi / (2 * a))) * (Real.pi / (4 * a))) = l i * l j * (a / Real.pi * (Real.exp (-a * ((x i).ofLp 0 / 100 - (x j).ofLp 0 / 100) ^ 2) * Real.exp (-a * ((x i).ofLp 1 / 100 - (x j).ofLp 1 / 100) ^ 2)))
      field_simp; /-> ⊢ l i * l j * 2 ^ 2 = l i * l j * 4 -/ ring
  --> y : ℝ × ℝ
  --> ⊢ (fun x_1 => ∑ i, 2 * σ * l i * (b 0 x_1.1 * g1 a (x_1.1 - (x i).ofLp 0 / 100) * (b 1 x_1.2 * g1 a (x_1.2 - (x i).ofLp 1 / 100))) + -σ ^ 2 * (b 0 x_1.1 * b 1 x_1.2)) y ≤ (fun x_1 => ∑ i, ∑ i_1, l i * l i_1 * (g1 a (x_1.1 - (x i).ofLp 0 / 100) * g1 a (x_1.1 - (x i_1).ofLp 0 / 100) * (g1 a (x_1.2 - (x i).ofLp 1 / 100) * g1 a (x_1.2 - (x i_1).ofLp 1 / 100)))) y
  · let u (i) := l i * g1 a (y.1 - x i 0/100) * g1 a (y.2 - x i 1/100)
    have : 2*σ*(b 0 y.1 * b 1 y.2) * ∑ i, u i + -σ^2 * (b 0 y.1 * b 1 y.2) ≤ (∑ i, u i) * ∑ i, u i := by
      simp only [b, Set.indicator]; /-> ⊢ 2 * σ * ((if y.1 ∈ B 0 then 1 else 0) * if y.2 ∈ B 1 then 1 else 0) * ∑ i, u i + -σ ^ 2 * ((if y.1 ∈ B 0 then 1 else 0) * if y.2 ∈ B 1 then 1 else 0) ≤ (∑ i, u i) * ∑ i, u i -/ split_ifs <;> linarith [sq_nonneg (∑ i, u i), sq_nonneg (∑ i, u i - σ)]
    rw [sum_mul_sum, mul_sum] at this
    --> this : ∑ i, 2 * σ * (b 0 y.1 * b 1 y.2) * u i + -σ ^ 2 * (b 0 y.1 * b 1 y.2) ≤ ∑ i, ∑ j, u i * u j
    refine le_trans (le_of_eq ?_) (this.trans_eq (sum_congr rfl fun i _ => sum_congr rfl fun j _ => by unfold u; /-> i : Fin N;  x✝¹ : i ∈ univ;  j : Fin N;  x✝ : j ∈ univ  ⊢ l i * g1 a (y.1 - (x i).ofLp 0 / 100) * g1 a (y.2 - (x i).ofLp 1 / 100) * (l j * g1 a (y.1 - (x j).ofLp 0 / 100) * g1 a (y.2 - (x j).ofLp 1 / 100)) = l i * l j * (g1 a (y.1 - (x i).ofLp 0 / 100) * g1 a (y.1 - (x j).ofLp 0 / 100) * (g1 a (y.2 - (x i).ofLp 1 / 100) * g1 a (y.2 - (x j).ofLp 1 / 100))) -/ ring))
    --> ⊢ … = ∑ i, 2 * σ * (b 0 y.1 * b 1 y.2) * u i + -σ ^ 2 * (b 0 y.1 * b 1 y.2)
    beta_reduce; congr 1; /-> ⊢ ∑ i, 2 * σ * l i * (b 0 y.1 * g1 a (y.1 - (x i).ofLp 0 / 100) * (b 1 y.2 * g1 a (y.2 - (x i).ofLp 1 / 100))) = … -/ exact sum_congr rfl fun j _ => by unfold u; /-> j : Fin N;  x✝ : j ∈ univ  ⊢ 2 * σ * l j * (b 0 y.1 * g1 a (y.1 - (x j).ofLp 0 / 100) * (b 1 y.2 * g1 a (y.2 - (x j).ofLp 1 / 100))) = 2 * σ * (b 0 y.1 * b 1 y.2) * (l j * g1 a (y.1 - (x j).ofLp 0 / 100) * g1 a (y.2 - (x j).ofLp 1 / 100)) -/ ring
end Lo
end
end

/-! ## L3: the pointwise inequality from the pair and one-body matrices -/
section
open MeasureTheory Finset
noncomputable section
namespace Lo
def vt (a p : ℕ) : ℝ := if a = 0 then 2 else if a = 1 then -(p:ℝ) else 0
/-- weight, power of r, kernel, its derivative (0: no kernel), derivative, type, two indices -/
abbrev Atom := ℝ → ℕ → ℕ → ℕ → ℕ → ℕ → ℕ → ℕ → ℝ
def e0 (A : Atom) (s p a b : ℕ) : ℝ :=
  if a = 0 then (if s = 0 then (if b = 0 then A (-1) 0 0 0 0 0 0 0 + A (-2) 0 0 0 0 4 0 0 + A (-2) 2 0 0 1 4 0 0
    else if b = 1 then 0 else A 2 1 0 0 1 5 0 (b-2) + A 3 1 0 0 0 6 0 (b-2) + A 2 3 0 0 1 6 0 (b-2)) else 0)
  else if b = 0 then (if s = 0 then A (-1) 1 0 0 0 1 (a-1) 0 + A (-vt (a-1) p) 1 0 0 0 4 0 0 else 0)
  else A 1 0 0 0 0 2 (a-1) (b-1) + (if s = 0 then A 1 2 0 0 0 3 (a-1) (b-1) else 0) +
    (if b = 1 then 0 else A (vt (a-1) p) 0 0 0 0 5 0 (b-2) + if s = 0 then A (vt (a-1) p) 2 0 0 0 6 0 (b-2) else 0)
def e1 (nk : ℕ) (A : Atom) (s q a b : ℕ) : ℝ :=
  if s = 0 ∧ a = 0 then (if b = 0 then A (2*q) 2 0 1 0 4 0 0 + ∑ j ∈ range nk, (A 4 0 j 1 0 5 0 j + A 4 2 j 2 0 5 0 j + A 2 2 j 1 0 6 0 j + A 4 4 j 2 0 6 0 j)
    else if b = 1 then 0 else A (-2*(q+1)) 1 0 1 0 5 0 (b-2) + A (-2*(q+1)) 3 0 1 0 6 0 (b-2)) else 0
def es (nk : ℕ) (B : ℝ → ℕ → ℕ → ℝ) (C : ℕ → ℕ → ℕ → ℝ) (s a b : ℕ) : ℝ :=
  if a = 0 then (if s = 0 ∧ b = 0 then B (-C 0 0 0) 0 0 else 0)
  else if b = 0 then (if s = 0 then ∑ j ∈ range nk, B (2*C 2 (a-1) j) j 1 else 0) else B (-C 1 (a-1) (b-1)) 0 0
def bil (n : ℕ) (u v : ℕ → ℝ) (M : ℕ → ℕ → ℝ) : ℝ := ∑ a ∈ range n, ∑ b ∈ range n, u a * M a b * v b
def fm (f c s : ℝ) (V : ℕ → Fin 2 → ℝ) (z : ℕ) : ℕ → ℝ := if z = 0 then fr f c s V else fr 0 (-s) c V
def bi2 (n : ℕ) (u v : ℕ → ℕ → ℝ) (M : ℕ → ℕ → ℕ → ℝ) : ℝ := ∑ s ∈ range 2, bil n (u s) (v s) (M s)
lemma bi2_eq (n f c s c' s' V W M) : bi2 (n+1) (fm f c s V) (fm f c' s' W) M =
    M 0 0 0 * f^2 + ∑ b ∈ range n, f * M 0 0 (b+1) * (W b 0*c'+W b 1*s') + ∑ a ∈ range n, (f * M 0 (a+1) 0 * (V a 0*c+V a 1*s) +
    ∑ b ∈ range n, (M 0 (a+1) (b+1) * (V a 0*c+V a 1*s) * (W b 0*c'+W b 1*s') + M 1 (a+1) (b+1) * (V a 1*c-V a 0*s) * (W b 1*c'-W b 0*s'))) := by
  rw [bi2, sum_range_succ, sum_range_one]
  --> ⊢ bil (n + 1) (fm f c s V 0) (fm f c' s' W 0) (M 0) + bil (n + 1) (fm f c s V 1) (fm f c' s' W 1) (M 1) = …
  simp only [bil, ← sum_add_distrib]
  --> ⊢ ∑ x ∈ range (n + 1), ∑ x_1 ∈ range (n + 1), (fm f c s V 0 x * M 0 x x_1 * fm f c' s' W 0 x_1 + fm f c s V 1 x * M 1 x x_1 * fm f c' s' W 1 x_1) = …
  simp [sum_range_succ' _ n, fm, fr]
  --> ⊢ ∑ x ∈ range n, (∑ x_1 ∈ range n, ((V x 0 * c + V x 1 * s) * M 0 (x + 1) (x_1 + 1) * (W x_1 0 * c' + W x_1 1 * s') + (-(V x 0 * s) + V x 1 * c) * M 1 (x + 1) (x_1 + 1) * (-(W x_1 0 * s') + W x_1 1 * c')) + (V x 0 * c + V x 1 * s) * M 0 (x + 1) 0 * f) + (∑ x ∈ range n, f * M 0 0 (x + 1) * (W x 0 * c' + W x 1 * s') + f * M 0 0 0 * f) = …
  rw [add_comm]; congr 1
  --> ⊢ … + f * M 0 0 0 * f = …
  · rw [add_comm]; congr 1; /-> ⊢ f * M 0 0 0 * f = M 0 0 0 * f ^ 2 -/ ring
  · refine sum_congr rfl fun a _ => ?_
    --> a : ℕ;  x✝ : a ∈ range n
    --> ⊢ ∑ x ∈ range n, ((V a 0 * c + V a 1 * s) * M 0 (a + 1) (x + 1) * (W x 0 * c' + W x 1 * s') + (-(V a 0 * s) + V a 1 * c) * M 1 (a + 1) (x + 1) * (-(W x 0 * s') + W x 1 * c')) + (V a 0 * c + V a 1 * s) * M 0 (a + 1) 0 * f = … + …
    rw [add_comm]; congr 1; /-> ⊢ (V a 0 * c + V a 1 * s) * M 0 (a + 1) 0 * f = f * M 0 (a + 1) 0 * (V a 0 * c + V a 1 * s) -/ ring
    --> ⊢ ∑ x ∈ range n, ((V a 0 * c + V a 1 * s) * M 0 (a + 1) (x + 1) * (W x 0 * c' + W x 1 * s') + (-(V a 0 * s) + V a 1 * c) * M 1 (a + 1) (x + 1) * (-(W x 0 * s') + W x 1 * c')) = ∑ b ∈ range n, (M 0 (a + 1) (b + 1) * (V a 0 * c + V a 1 * s) * (W b 0 * c' + W b 1 * s') + M 1 (a + 1) (b + 1) * (V a 1 * c - V a 0 * s) * (W b 1 * c' - W b 0 * s'))
    exact sum_congr rfl fun _ _ => by ring
def atom (K : ℕ → ℕ → ℝ → ℝ) (U : ℕ → ℕ → ℕ → ℕ → ℝ → ℝ) (r : ℝ) : Atom := fun w m j l d ty a b =>
  w * (r^m * (if l = 0 then 1 else K j l (r^2)) * U ty a b d (r^2))
def ib (nk : ℕ) (K : ℕ → ℕ → ℝ → ℝ) (U : ℕ → ℕ → ℕ → ℕ → ℝ → ℝ) (p q : ℕ) (t c f : ℝ) (x : Fin 2 → ℝ) (V W : ℕ → Fin 2 → ℝ) : ℝ :=
  ib0 K (U 4 0 0) p q t c f x V + ∑ b ∈ range nk, ib1 K (U 5 0 b) (U 6 0 b) p q b t c f x V (W (b+1))
lemma vt_sum {nk} (h : 0 < nk) (p) (g : ℕ → ℝ) : ∑ a ∈ range (nk+1), vt a p * g a = 2*g 0 - p*g 1 := by
  obtain ⟨n, rfl⟩ := Nat.exists_eq_add_one.2 h
  --> n : ℕ;  h : 0 < n + 1  ⊢ ∑ a ∈ range (n + 1 + 1), vt a p * g a = 2 * g 0 - ↑p * g 1
  simp [sum_range_succ', vt]; /-> ⊢ -(↑p * g 1) + 2 * g 0 = 2 * g 0 - ↑p * g 1 -/ ring
lemma e01 {nk} (hk : 0 < nk) (K U p q z f V W) {r c s : ℝ} {x : Fin 2 → ℝ} (h0 : x 0 = r*c) (h1 : x 1 = r*s) (h : s^2 = 1-c^2) :
    bi2 (nk+2) (fm f c s V) (fm f (-c) (-s) W) (fun s => e0 (atom K U r) s p) + z * bi2 (nk+2) (fm f c s V) (fm f (-c) (-s) W) (fun s => e1 nk (atom K U r) s q)
    + pdk (nk+1) (fun ty a b => U ty a b 0 (r^2)) f x V W + ib nk K U p q (r^2) z f x V W = 0 := by
  have d (V W) : dot V W = (V 0*c+V 1*s)*(W 0*c+W 1*s) + (V 1*c-V 0*s)*(W 1*c-W 0*s) := by
    unfold dot; /-> ⊢ V 0 * W 0 + V 1 * W 1 = (V 0 * c + V 1 * s) * (W 0 * c + W 1 * s) + (V 1 * c - V 0 * s) * (W 1 * c - W 0 * s) -/ linear_combination -(V 0*W 0+V 1*W 1)*h
  have dx (V) : dot V x = r*(V 0*c+V 1*s) := by rw [dot, h0, h1]; /-> ⊢ V 0 * (r * c) + V 1 * (r * s) = r * (V 0 * c + V 1 * s) -/ ring
  rw [bi2_eq, bi2_eq, pdk]
  have key (a b c d e f g : ℝ) (h : b+e = f) (h' : a+c+d+g+f = 0) : a+b+c+(d+e)+g = 0 := by linarith
  refine key _ _ _ _ _ (∑ a ∈ range (nk+1), vt a p * -(U 4 0 0 0 (r^2) * f * dot (V a) x + ∑ b ∈ range nk, (U 5 0 b 0 (r^2) * dot (V a) (W (b+1)) + U 6 0 b 0 (r^2) * dot (V a) x * dot (W (b+1)) x))) _ ?_ ?_
  · rw [← sum_add_distrib]
    refine sum_congr rfl fun a ha => ?_
    --> a : ℕ;  ha : a ∈ range (nk + 1)  ⊢ (long)
    clear ha hk
    simp only [dx]; simp only [d]
    induction nk with
    | zero => simp [e0, atom]; ring
    | succ n ih =>
      --> n : ℕ  ⊢ (long)
      simp only [sum_range_succ] at ih ⊢
      linear_combination (norm := skip) ih
      generalize (∑ b ∈ range n, (e0 _ _ _ _ _ * _ * _ + _)) = S
      --> S : ℝ  ⊢ (long)
      simp [e0, atom]; ring
  · rw [vt_sum hk]
    clear hk
    simp only [ib, ib0, ib1, dx, sum_range_succ' _ nk]
    simp [e0, e1, atom]
    induction nk with
    | zero => simp; ring
    --> n : ℕ  ⊢ (long)
    | succ n ih => simp only [sum_range_succ]; linear_combination ih
def QQ (nk : ℕ) (C : ℕ → ℕ → ℕ → ℝ) (f : ℝ) (V : ℕ → Fin 2 → ℝ) : ℝ :=
  C 0 0 0 * f^2 + ∑ a ∈ range (nk+1), ∑ b ∈ range (nk+1), C 1 a b * dot (V a) (V b)
def QD (nk : ℕ) (C : ℕ → ℕ → ℕ → ℝ) (V W : ℕ → Fin 2 → ℝ) : ℝ :=
  ∑ a ∈ range (nk+1), ∑ b ∈ range nk, C 2 a b * dot (V a) (W b)
def atk (K : ℕ → ℕ → ℝ → ℝ) (r w : ℝ) (j l : ℕ) : ℝ := w * (r^l * K j l (r^2))
lemma es_eq (nk K C f V) {r c s : ℝ} {x : Fin 2 → ℝ} (h0 : x 0 = r*c) (h1 : x 1 = r*s) (h : s^2 = 1-c^2) :
    bi2 (nk+2) (fm f c s V) (fm f c s V) (es nk (atk K r) C) = -K 0 0 (r^2) * QQ nk C f V + QD nk C V (fun b k => f * (2*K b 1 (r^2) * x k)) := by
  rw [bi2_eq, QQ, QD, mul_add, add_assoc (-_ * _), mul_sum, ← sum_add_distrib]
  congr 1
  --> ⊢ es nk (atk K r) C 0 0 0 * f ^ 2 + ∑ b ∈ range (nk + 1), f * es nk (atk K r) C 0 0 (b + 1) * (V b 0 * c + V b 1 * s) = -K 0 0 (r ^ 2) * (C 0 0 0 * f ^ 2)
  · simp [es, atk]; /-> ⊢ C 0 0 0 * K 0 0 (r ^ 2) * f ^ 2 = K 0 0 (r ^ 2) * (C 0 0 0 * f ^ 2) -/ ring
  refine sum_congr rfl fun a _ => ?_
  --> a : ℕ;  x✝ : a ∈ range (nk + 1)
  --> ⊢ f * es nk (atk K r) C 0 (a + 1) 0 * (V a 0 * c + V a 1 * s) + ∑ b ∈ range (nk + 1), (es nk (atk K r) C 0 (a + 1) (b + 1) * (V a 0 * c + V a 1 * s) * (V b 0 * c + V b 1 * s) + es nk (atk K r) C 1 (a + 1) (b + 1) * (V a 1 * c - V a 0 * s) * (V b 1 * c - V b 0 * s)) = -K 0 0 (r ^ 2) * ∑ b ∈ range (nk + 1), C 1 a b * dot (V a) (V b) + ∑ b ∈ range nk, C 2 a b * dot (V a) fun k => f * (2 * K b 1 (r ^ 2) * x k)
  rw [add_comm (-_ * _)]; congr 1
  --> ⊢ f * es nk (atk K r) C 0 (a + 1) 0 * (V a 0 * c + V a 1 * s) = ∑ b ∈ range nk, C 2 a b * dot (V a) fun k => f * (2 * K b 1 (r ^ 2) * x k)
  · simp [es, atk, mul_sum, sum_mul, dot, h0, h1]
    --> ⊢ ∑ i ∈ range nk, f * (2 * C 2 a i * (r * K i 1 (r ^ 2))) * (V a 0 * c + V a 1 * s) = ∑ x ∈ range nk, C 2 a x * (V a 0 * (f * (2 * K x 1 (r ^ 2) * (r * c))) + V a 1 * (f * (2 * K x 1 (r ^ 2) * (r * s))))
    exact sum_congr rfl fun _ _ => by ring
  --> ⊢ ∑ b ∈ range (nk + 1), (es nk (atk K r) C 0 (a + 1) (b + 1) * (V a 0 * c + V a 1 * s) * (V b 0 * c + V b 1 * s) + es nk (atk K r) C 1 (a + 1) (b + 1) * (V a 1 * c - V a 0 * s) * (V b 1 * c - V b 0 * s)) = -K 0 0 (r ^ 2) * ∑ b ∈ range (nk + 1), C 1 a b * dot (V a) (V b)
  rw [mul_sum]
  --> ⊢ … = ∑ i ∈ range (nk + 1), -K 0 0 (r ^ 2) * (C 1 a i * dot (V a) (V i))
  refine sum_congr rfl fun b _ => ?_
  --> b : ℕ;  x✝ : b ∈ range (nk + 1)  ⊢ … + … = -K 0 0 (r ^ 2) * (C 1 a b * dot (V a) (V b))
  simp [es, atk, dot]; /-> ⊢ -(C 1 a b * K 0 0 (r ^ 2) * (V a 0 * c + V a 1 * s) * (V b 0 * c + V b 1 * s)) + -(C 1 a b * K 0 0 (r ^ 2) * (V a 1 * c - V a 0 * s) * (V b 1 * c - V b 0 * s)) = -(K 0 0 (r ^ 2) * (C 1 a b * (V a 0 * V b 0 + V a 1 * V b 1))) -/ linear_combination -C 1 a b * K 0 0 (r^2) * (V a 0*V b 0+V a 1*V b 1)*h
def oq (x : ℝ) (M : ℕ → ℕ → ℝ) (a b : ℕ) : ℝ := if a = 0 then (if b = 0 then x else 0) else if b = 0 then 0 else M (a-1) (b-1)
lemma oq_pos {n x M} (h : Psd (n+1) (oq x M)) (f : ℝ) (V : ℕ → Fin 2 → ℝ) : 0 ≤ x * f^2 + ∑ a ∈ range n, ∑ b ∈ range n, M a b * dot (V a) (V b) := by
  have : 0 ≤ bi2 (n+1) (fm f 1 0 V) (fm f 1 0 V) (fun _ => oq x M) := sum_nonneg fun _ _ => h _
  --> this : 0 ≤ bi2 (n + 1) (fm f 1 0 V) (fm f 1 0 V) fun x_1 => oq x M
  simpa [bi2_eq, oq, dot, mul_add, mul_assoc] using this
def ev2 (n : ℕ) (y z : ℝ) (M : ℕ → ℕ → ℝ) : ℝ := ∑ p ∈ range n, ∑ q ∈ range n, y^p * z^q * M p q
lemma bil_sum (n u v) (S : Finset ℕ) (M : ℕ → ℕ → ℕ → ℝ) : bil n u v (fun a b => ∑ p ∈ S, M p a b) = ∑ p ∈ S, bil n u v (M p) := by
  simp only [bil, mul_sum, sum_mul]; rw [sum_comm (s := S)]; /-> ⊢ ∑ x ∈ range n, ∑ x_1 ∈ range n, ∑ i ∈ S, u x * M i x x_1 * v x_1 = ∑ y ∈ range n, ∑ x ∈ S, ∑ b ∈ range n, u y * M x y b * v b -/ exact sum_congr rfl fun _ _ => sum_comm
lemma bil_mul (n u v c) (M : ℕ → ℕ → ℝ) : bil n u v (fun a b => c * M a b) = c * bil n u v M := by
  simp only [bil, mul_sum, mul_assoc, mul_left_comm _ c]
lemma bil_add (n u v) (M L : ℕ → ℕ → ℝ) : bil n u v (fun a b => M a b + L a b) = bil n u v M + bil n u v L := by
  simp only [bil, mul_add, add_mul, sum_add_distrib]
lemma bi2_add (n u v) (M L : ℕ → ℕ → ℕ → ℝ) : bi2 n u v (fun s a b => M s a b + L s a b) = bi2 n u v M + bi2 n u v L := by
  simp only [bi2, bil_add, sum_add_distrib]
lemma bi2_ite (n u v) (P : Prop) [Decidable P] (M : ℕ → ℕ → ℕ → ℝ) : bi2 n u v (fun s a b => if P then M s a b else 0) = if P then bi2 n u v M else 0 := by
  split_ifs <;> simp [bi2, bil]
def emb (n : ℕ) (f g : ℕ → ℕ) (M : ℕ → ℕ → ℝ) (i j : ℕ) : ℝ := ∑ a ∈ range n, ∑ b ∈ range n, if i = f a ∧ j = g b then M a b else 0
lemma bil_emb {m n : ℕ} {f g : ℕ → ℕ} {x u v : ℕ → ℝ} (hf : ∀ a < n, f a < m ∧ x (f a) = u a) (hg : ∀ a < n, g a < m ∧ x (g a) = v a) (M) :
    bil m x x (fun i j => emb n f g M i j) = bil n u v M := by
  simp only [emb, bil_sum]
  --> ⊢ (∑ x_1 ∈ range n, ∑ p ∈ range n, bil m x x fun a b => if a = f x_1 ∧ b = g p then M x_1 p else 0) = bil n u v M
  refine sum_congr rfl fun a ha => sum_congr rfl fun b hb => ?_
  --> a : ℕ;  ha : a ∈ range n;  b : ℕ;  hb : b ∈ range n
  --> ⊢ (bil m x x fun a_1 b_1 => if a_1 = f a ∧ b_1 = g b then M a b else 0) = u a * M a b * v b
  simp [bil, ite_and, hf a (mem_range.1 ha), hg b (mem_range.1 hb)]
structure Cert where
  nk : ℕ
  K : ℕ → ℕ → ℝ → ℝ
  U : ℕ → ℕ → ℕ → ℕ → ℕ → ℕ → ℝ → ℝ
  C : ℕ → ℕ → ℕ → ℕ → ℝ
  v : ℝ → ℝ
  β : ℝ → ℝ
variable (Z : Cert)
def EX (r : ℝ) (p q s a b : ℕ) : ℝ := (if p < 4 ∧ q < 4 then e0 (atom Z.K (Z.U p q) r) s p a b else 0) +
  (if p < 4 ∧ 0 < q ∧ q < 5 then e1 Z.nk (atom Z.K (Z.U p (q-1)) r) s (q-1) a b else 0) +
  if p = 0 ∧ q = 0 then (if s = 0 ∧ a = 0 ∧ b = 0 then Z.v (r^2) else 0) else 0
def ES (r : ℝ) (p q s a b : ℕ) : ℝ := if 0 < p ∧ q = 0 then es Z.nk (atk Z.K r) (Z.C (p-1)) s a b else 0
def pr (nk a : ℕ) : ℕ := if a = 0 then 0 else a + (nk+1)
def PM (r : ℝ) (s p q i j : ℕ) : ℝ := emb (Z.nk+2) (fun a => a) (pr Z.nk) (EX Z r p q s) i j + emb (Z.nk+2) (fun a => a) (fun a => a) (ES Z r p q s) i j
  + (emb (Z.nk+2) (pr Z.nk) (fun a => a) (EX Z r q p s) i j + emb (Z.nk+2) (pr Z.nk) (pr Z.nk) (ES Z r q p s) i j)
def PD (t y z f : ℝ) (x : Fin 2 → ℝ) (V W : ℕ → Fin 2 → ℝ) : ℝ := ev2 4 y z fun p q => pdk (Z.nk+1) (fun ty a b => Z.U p q ty a b 0 t) f x V W
def IB (t y z f : ℝ) (x : Fin 2 → ℝ) (V W : ℕ → Fin 2 → ℝ) : ℝ := ev2 4 y z fun p q => ib Z.nk Z.K (Z.U p q) p q t z f x V W
def CL (t y f : ℝ) (x : Fin 2 → ℝ) (V : ℕ → Fin 2 → ℝ) : ℝ :=
  ∑ p ∈ range 5, y^p * (y * (-Z.K 0 0 t * QQ Z.nk (Z.C p) f V + QD Z.nk (Z.C p) V (fun b k => f * (2*Z.K b 1 t * x k))))
def Phi (t y z f : ℝ) (x : Fin 2 → ℝ) (V W : ℕ → Fin 2 → ℝ) : ℝ := Z.v t * f^2 - PD Z t y z f x V W - IB Z t y z f x V W + CL Z t y f x V
lemma Phi_eq (hk : 0 < Z.nk) (y z f V W) {r c s : ℝ} {x : Fin 2 → ℝ} (h0 : x 0 = r*c) (h1 : x 1 = r*s) (h : s^2 = 1-c^2) :
    Phi Z (r^2) y z f x V W = ev2 6 y z fun p q => bi2 (Z.nk+2) (fm f c s V) (fm f (-c) (-s) W) (EX Z r p q) + bi2 (Z.nk+2) (fm f c s V) (fm f c s V) (ES Z r p q) := by
  have := congrArg (ev2 4 y z) (funext₂ fun p q => e01 hk Z.K (Z.U p q) p q z f V W h0 h1 h)
  --> this : (ev2 4 y z fun p q => ((bi2 (Z.nk + 2) (fm f c s V) (fm f (-c) (-s) W) fun s => e0 (atom Z.K (Z.U p q) r) s p) + z * bi2 (Z.nk + 2) (fm f c s V) (fm f (-c) (-s) W) fun s => e1 Z.nk (atom Z.K (Z.U p q) r) s q) + pdk (Z.nk + 1) (fun ty a b => Z.U p q ty a b 0 (r ^ 2)) f x V W + ib Z.nk Z.K (Z.U p q) p q (r ^ 2) z f x V W) = ev2 4 y z fun p q => 0
  have e : bi2 (Z.nk+2) (fm f c s V) (fm f (-c) (-s) W) (fun s a b => if s = 0 ∧ a = 0 ∧ b = 0 then Z.v (r^2) else 0) = Z.v (r^2) * f^2 := by
    simp [bi2_eq]
  unfold EX ES
  simp only [bi2_add, bi2_ite, e, es_eq _ _ _ _ _ h0 h1 h]
  simp [Phi, PD, IB, CL, ev2, sum_range_succ] at this ⊢
  linear_combination -this
def PairOK : Prop := ∀ r, 0 ≤ r → ∀ y z : ℝ, 0 ≤ y → 0 ≤ z → y * (1+Z.K 0 0 (r^2)) ≤ 1 → z * (1+Z.K 0 0 (r^2)) ≤ 1 → ∀ s < 2, ∀ x,
  0 ≤ ev2 6 y z fun p q => bil (2*Z.nk+3) x x (PM Z r s p q)
lemma Phi_pos (hk : 0 < Z.nk) (H : PairOK Z) {N} (x : Conf N) (i j) (y z f V W) (y0 : 0 ≤ y) (z0 : 0 ≤ z)
    (y1 : y * (1+Z.K 0 0 (tt x i j)) ≤ 1) (z1 : z * (1+Z.K 0 0 (tt x j i)) ≤ 1) :
    0 ≤ Phi Z (tt x i j) y z f (dx x i j) V W + Phi Z (tt x j i) z y f (dx x j i) W V := by
  obtain ⟨r, c, s, hr, h0, h1, h⟩ := polar (dx x i j 0) (dx x i j 1)
  --> r c s : ℝ;  hr : 0 ≤ r;  h0 : dx x i j 0 = r * c;  h1 : dx x i j 1 = r * s;  h : s ^ 2 = 1 - c ^ 2
  have e : tt x i j = r^2 := by rw [tt, dot, h0, h1]; /-> ⊢ r * c * (r * c) + r * s * (r * s) = r ^ 2 -/ linear_combination r^2*h
  simp only [tts x i j, e] at y1 z1 ⊢
  --> y1 : y * (1 + Z.K 0 0 (r ^ 2)) ≤ 1;  z1 : z * (1 + Z.K 0 0 (r ^ 2)) ≤ 1
  --> ⊢ 0 ≤ Phi Z (r ^ 2) y z f (dx x i j) V W + Phi Z (r ^ 2) z y f (dx x j i) W V
  rw [Phi_eq Z hk _ _ _ _ _ h0 h1 h, Phi_eq Z hk (c := -c) (s := -s) _ _ _ _ _ (by simp [dxs x i j, h0]) (by simp [dxs x i j, h1]) (by simpa)]
  --> ⊢ 0 ≤ (ev2 6 y z fun p q => bi2 (Z.nk + 2) (fm f c s V) (fm f (-c) (-s) W) (EX Z r p q) + bi2 (Z.nk + 2) (fm f c s V) (fm f c s V) (ES Z r p q)) + ev2 6 z y fun p q => bi2 (Z.nk + 2) (fm f (-c) (-s) W) (fm f (- -c) (- -s) V) (EX Z r p q) + bi2 (Z.nk + 2) (fm f (-c) (-s) W) (fm f (-c) (-s) W) (ES Z r p q)
  let X (k a : ℕ) := if a < Z.nk+2 then fm f c s V k a else fm f (-c) (-s) W k (a-(Z.nk+1))
  have X1 (k) : ∀ a < Z.nk+2, a < 2*Z.nk+3 ∧ X k a = fm f c s V k a := fun a ha => ⟨by omega, if_pos ha⟩
  have X2 (k) : ∀ a < Z.nk+2, pr Z.nk a < 2*Z.nk+3 ∧ X k (pr Z.nk a) = fm f (-c) (-s) W k a := fun a ha => by
    --> k a : ℕ;  ha : a < Z.nk + 2  ⊢ pr Z.nk a < 2 * Z.nk + 3 ∧ X k (pr Z.nk a) = fm f (-c) (-s) W k a
    unfold pr; split_ifs with h
    --> h : a = 0  ⊢ 0 < 2 * Z.nk + 3 ∧ X k 0 = fm f (-c) (-s) W k a
    · by_cases k0 : k = 0 <;> simp [X, h, fm, fr, k0]
    --> h : ¬a = 0  ⊢ a + (Z.nk + 1) < 2 * Z.nk + 3 ∧ X k (a + (Z.nk + 1)) = fm f (-c) (-s) W k a
    · exact ⟨by omega, (if_neg (by omega)).trans (by simp)⟩
  refine (sum_nonneg fun k hk => H r hr y z y0 z0 y1 z1 k (mem_range.1 hk) (X k)).trans_eq ?_
  --> ⊢ (∑ i ∈ range 2, ev2 6 y z fun p q => bil (2 * Z.nk + 3) (X i) (X i) (PM Z r i p q)) = …
  unfold PM
  --> ⊢ (∑ i ∈ range 2, ev2 6 y z fun p q => bil (2 * Z.nk + 3) (X i) (X i) fun i_1 j => emb (Z.nk + 2) (fun a => a) (pr Z.nk) (EX Z r p q i) i_1 j + emb (Z.nk + 2) (fun a => a) (fun a => a) (ES Z r p q i) i_1 j + (emb (Z.nk + 2) (pr Z.nk) (fun a => a) (EX Z r q p i) i_1 j + emb (Z.nk + 2) (pr Z.nk) (pr Z.nk) (ES Z r q p i) i_1 j)) = …
  simp only [bil_add, bil_emb (X1 _) (X1 _), bil_emb (X1 _) (X2 _), bil_emb (X2 _) (X1 _), bil_emb (X2 _) (X2 _), neg_neg, bi2, sum_range_succ _ 1, sum_range_one]
  rw [ev2.eq_1 6 z y, sum_comm]
  simp only [ev2, ← sum_add_distrib]
  exact sum_congr rfl fun _ _ => sum_congr rfl fun _ _ => by ring
def ob0 (y : ℝ) : ℝ := ∑ p ∈ range 5, y^p * (1-y) * Z.C p 0 0 0 - (ev2 4 y y fun p q => Z.U p q 0 0 0 0 0) - Z.β y
def ob1 (y : ℝ) (a b : ℕ) : ℝ := (if a = 0 ∧ b = 0 then 1/2 else 0) + ∑ p ∈ range 5, y^p * ((1-y) * Z.C p 1 a b - if b = 0 then 0 else Z.C p 2 a (b-1))
  - ev2 4 y y fun p q => Z.U p q 2 a b 0 0
lemma one_pos' {y} (h : Psd (Z.nk+2) (oq (ob0 Z y) (ob1 Z y))) (f V) :
    Z.β y * f^2 + PD Z 0 y y f 0 V V ≤ dot (V 0) (V 0)/2 + ∑ p ∈ range 5, y^p * ((1-y) * QQ Z.nk (Z.C p) f V - QD Z.nk (Z.C p) V fun b => V (b+1)) := by
  have := oq_pos h f V
  --> this : 0 ≤ ob0 Z y * f ^ 2 + ∑ a ∈ range (Z.nk + 1), ∑ b ∈ range (Z.nk + 1), ob1 Z y a b * dot (V a) (V b)
  have e1 : ∑ a ∈ range (Z.nk+1), ∑ b ∈ range (Z.nk+1), (if a = 0 ∧ b = 0 then 1/2 else 0) * dot (V a) (V b) = dot (V 0) (V 0)/2 := by
    simp [ite_and]; /-> ⊢ 2⁻¹ * dot (V 0) (V 0) = dot (V 0) (V 0) / 2 -/ ring
  have e2 (C) : (QD Z.nk C V fun b => V (b+1)) = ∑ a ∈ range (Z.nk+1), ∑ b ∈ range (Z.nk+1), (if b = 0 then 0 else C 2 a (b-1)) * dot (V a) (V b) :=
    sum_congr rfl fun _ _ => by simp [sum_range_succ']
  have e3 (V) : dot V 0 = 0 := by simp [dot]
  simp only [← e1, e2, PD, pdk, e3, QQ, mul_zero, zero_add, add_zero]
  generalize range (Z.nk+1) = S at this ⊢
  --> S : Finset ℕ;  this : 0 ≤ ob0 Z y * f ^ 2 + ∑ a ∈ S, ∑ b ∈ S, ob1 Z y a b * dot (V a) (V b)
  --> ⊢ (Z.β y * f ^ 2 + ev2 4 y y fun p q => Z.U p q 0 0 0 0 0 * f ^ 2 + ∑ x ∈ S, ∑ x_1 ∈ S, Z.U p q 2 x x_1 0 0 * dot (V x) (V x_1)) ≤ ∑ a ∈ S, ∑ b ∈ S, (if a = 0 ∧ b = 0 then 1 / 2 else 0) * dot (V a) (V b) + ∑ x ∈ range 5, y ^ x * ((1 - y) * (Z.C x 0 0 0 * f ^ 2 + ∑ a ∈ S, ∑ b ∈ S, Z.C x 1 a b * dot (V a) (V b)) - ∑ a ∈ S, ∑ b ∈ S, (if b = 0 then 0 else Z.C x 2 a (b - 1)) * dot (V a) (V b))
  simp only [ob0, ob1, ev2, sum_range_succ, sum_range_zero, zero_add] at this ⊢
  generalize 1-y = w at this ⊢
  --> w : ℝ  ⊢ (long)
  simp only [add_mul, sub_mul, mul_assoc, sum_add_distrib, sum_sub_distrib, ← mul_sum] at this
  linear_combination this
lemma offd {N} (f : Fin N → Fin N → ℝ) : ∑ i, ∑ j ∈ univ.erase i, f i j = ∑ i, ∑ j ∈ Iio i, (f i j + f j i) := by
  simp only [sum_add_distrib]
  rw [sum_comm' (f := fun i j => f j i) (s' := fun j => Ioi j) (t' := univ) (by simp), ← sum_add_distrib]
  refine sum_congr rfl fun i _ => ?_
  rw [← sum_union (disjoint_Ioi_Iio i).symm]; congr 1; ext j; simp
theorem pointwise (hk : 0 < Z.nk) (H : PairOK Z) (hK : KOk Z.K) (H1 : ∀ y, 0 ≤ y → y ≤ 1 → Psd (Z.nk+2) (oq (ob0 Z y) (ob1 Z y))) {N} (ψ : Conf N → ℝ) (x) :
    ∑ i, Z.β (chi Z.K x i) * ψ x^2 + ∑ i, ∑ j, PD Z (tt x i j) (chi Z.K x i) (chi Z.K x j) (ψ x) (dx x i j) (VV Z.K ψ x i) (VV Z.K ψ x j)
    + ∑ i, ∑ j ∈ univ.erase i, IB Z (tt x i j) (chi Z.K x i) (chi Z.K x j) (ψ x) (dx x i j) (VV Z.K ψ x i) (VV Z.K ψ x j)
    ≤ ∑ i, dot (VV Z.K ψ x i 0) (VV Z.K ψ x i 0)/2 + ∑ i, ∑ j ∈ univ.erase i, Z.v (tt x i j) * ψ x^2 := by
  have c0 (i) : 0 ≤ chi Z.K x i := (inv_pos.2 (hK.pos x i)).le
  have c1 (i) : chi Z.K x i ≤ 1 := inv_le_one_of_one_le₀ (le_add_of_nonneg_right (sum_nonneg fun _ _ => hK.p _ (tt0 ..)))
  have c2 (i j) (h : j ≠ i) : chi Z.K x i * (1+Z.K 0 0 (tt x i j)) ≤ 1 := by
    rw [chi, inv_mul_le_one₀ (hK.pos x i)]
    --> ⊢ 1 + Z.K 0 0 (tt x i j) ≤ 1 + ∑ j ∈ univ.erase i, Z.K 0 0 (tt x i j)
    gcongr
    --> ⊢ Z.K 0 0 (tt x i j) ≤ ∑ j ∈ univ.erase i, Z.K 0 0 (tt x i j)
    exact single_le_sum (fun j _ => hK.p _ (tt0 x i j)) (by simpa)
  have p1 : 0 ≤ ∑ i, ∑ j ∈ univ.erase i, Phi Z (tt x i j) (chi Z.K x i) (chi Z.K x j) (ψ x) (dx x i j) (VV Z.K ψ x i) (VV Z.K ψ x j) := by
    rw [offd]
    --> ⊢ 0 ≤ ∑ i, ∑ j < i, (… + Phi Z (tt x j i) (chi Z.K x j) (chi Z.K x i) (ψ x) (dx x j i) (VV Z.K ψ x j) (VV Z.K ψ x i))
    exact sum_nonneg fun i _ => sum_nonneg fun j hj => Phi_pos Z hk H _ _ _ _ _ _ _ _ (c0 _) (c0 _) (c2 _ _ (mem_Iio.1 hj).ne) (c2 _ _ (mem_Iio.1 hj).ne')
  have p2 := sum_le_sum fun i (_ : i ∈ univ) => one_pos' Z (H1 _ (c0 i) (c1 i)) (ψ x) (VV Z.K ψ x i)
  --> p2 : ∑ i, (Z.β (chi Z.K x i) * ψ x ^ 2 + PD Z 0 (chi Z.K x i) (chi Z.K x i) (ψ x) 0 (VV Z.K ψ x i) (VV Z.K ψ x i)) ≤ ∑ i, (dot (VV Z.K ψ x i 0) (VV Z.K ψ x i 0) / 2 + ∑ p ∈ range 5, chi Z.K x i ^ p * ((1 - chi Z.K x i) * QQ Z.nk (Z.C p) (ψ x) (VV Z.K ψ x i) - QD Z.nk (Z.C p) (VV Z.K ψ x i) fun b => VV Z.K ψ x i (b + 1)))
  have p3 (i) : ∑ j ∈ univ.erase i, CL Z (tt x i j) (chi Z.K x i) (ψ x) (dx x i j) (VV Z.K ψ x i) =
      -∑ p ∈ range 5, chi Z.K x i^p * ((1-chi Z.K x i) * QQ Z.nk (Z.C p) (ψ x) (VV Z.K ψ x i) - QD Z.nk (Z.C p) (VV Z.K ψ x i) fun b => VV Z.K ψ x i (b+1)) := by
    unfold CL
    --> ⊢ ∑ j ∈ univ.erase i, ∑ p ∈ range 5, chi Z.K x i ^ p * (chi Z.K x i * (-Z.K 0 0 (tt x i j) * … + QD Z.nk (Z.C p) (VV Z.K ψ x i) fun b k => ψ x * (2 * Z.K b 1 (tt x i j) * dx x i j k))) = -∑ p ∈ range 5, chi Z.K x i ^ p * ((1 - chi Z.K x i) * QQ Z.nk (Z.C p) (ψ x) (VV Z.K ψ x i) - …)
    rw [sum_comm, ← sum_neg_distrib]
    --> ⊢ ∑ y ∈ range 5, ∑ x_1 ∈ univ.erase i, chi Z.K x i ^ y * (chi Z.K x i * (-Z.K 0 0 (tt x i x_1) * QQ Z.nk (Z.C y) (ψ x) (VV Z.K ψ x i) + QD Z.nk (Z.C y) (VV Z.K ψ x i) fun b k => ψ x * (2 * Z.K b 1 (tt x i x_1) * dx x i x_1 k))) = ∑ x_1 ∈ range 5, -(chi Z.K x i ^ x_1 * ((1 - chi Z.K x i) * QQ Z.nk (Z.C x_1) (ψ x) (VV Z.K ψ x i) - QD Z.nk (Z.C x_1) (VV Z.K ψ x i) fun b => VV Z.K ψ x i (b + 1)))
    refine sum_congr rfl fun p _ => ?_
    --> p : ℕ;  x✝ : p ∈ range 5
    --> ⊢ ∑ x_1 ∈ univ.erase i, chi Z.K x i ^ p * (chi Z.K x i * (-Z.K 0 0 (tt x i x_1) * QQ Z.nk (Z.C p) (ψ x) (VV Z.K ψ x i) + QD Z.nk (Z.C p) (VV Z.K ψ x i) …)) = -(chi Z.K x i ^ p * ((1 - chi Z.K x i) * QQ Z.nk (Z.C p) (ψ x) (VV Z.K ψ x i) - QD Z.nk (Z.C p) (VV Z.K ψ x i) fun b => VV Z.K ψ x i (b + 1)))
    have a : chi Z.K x i * _ = 1 := inv_mul_cancel₀ (hK.pos x i).ne'
    --> a : chi Z.K x i * (1 + ∑ j ∈ univ.erase i, Z.K 0 0 (tt x i j)) = 1
    have b (V) : (QD Z.nk (Z.C p) V fun b => VV Z.K ψ x i (b+1)) = chi Z.K x i * ∑ j ∈ univ.erase i, QD Z.nk (Z.C p) V (fun b k => ψ x * (2*Z.K b 1 (tt x i j) * dx x i j k)) := by
      unfold QD
      --> ⊢ ∑ a ∈ range (Z.nk + 1), ∑ b ∈ range Z.nk, Z.C p 2 a b * dot (V a) ((fun b => VV Z.K ψ x i (b + 1)) b) = chi Z.K x i * ∑ j ∈ univ.erase i, ∑ a ∈ range (Z.nk + 1), ∑ b ∈ range Z.nk, Z.C p 2 a b * dot (V a) ((fun b k => …) b)
      iterate 2 (rw [sum_comm (s := univ.erase i), mul_sum]; refine sum_congr rfl fun _ _ => ?_)
      --> x✝² : x✝³ ∈ range (Z.nk + 1);  x✝ : x✝¹ ∈ range Z.nk
      --> ⊢ Z.C p 2 x✝³ x✝¹ * dot (V x✝³) ((fun b => VV Z.K ψ x i (b + 1)) x✝¹) = chi Z.K x i * ∑ x_1 ∈ univ.erase i, Z.C p 2 x✝³ x✝¹ * dot (V x✝³) ((fun b k => ψ x * (2 * Z.K b 1 (tt x i x_1) * dx x i x_1 k)) x✝¹)
      simp only [dot, VV, YY, mul_sum, ← sum_add_distrib]
      --> ⊢ ∑ i_1 ∈ univ.erase i, Z.C p 2 x✝³ x✝¹ * (V x✝³ 0 * (ψ x * (chi Z.K x i * (2 * Z.K x✝¹ 1 (tt x i i_1) * dx x i i_1 0))) + V x✝³ 1 * (ψ x * (chi Z.K x i * (2 * Z.K x✝¹ 1 (tt x i i_1) * dx x i i_1 1)))) = ∑ i_1 ∈ univ.erase i, chi Z.K x i * (Z.C p 2 x✝³ x✝¹ * (V x✝³ 0 * (ψ x * (2 * Z.K x✝¹ 1 (tt x i i_1) * dx x i i_1 0)) + V x✝³ 1 * (ψ x * (2 * Z.K x✝¹ 1 (tt x i i_1) * dx x i i_1 1))))
      exact sum_congr rfl fun _ _ => by ring
    rw [b, ← mul_sum, ← mul_sum, sum_add_distrib, ← sum_mul, sum_neg_distrib]
    --> ⊢ chi Z.K x i ^ p * (chi Z.K x i * ((-∑ x_1 ∈ univ.erase i, Z.K 0 0 (tt x i x_1)) * … + ∑ x_1 ∈ univ.erase i, …)) = -(chi Z.K x i ^ p * (… - chi Z.K x i * ∑ j ∈ univ.erase i, QD Z.nk (Z.C p) (VV Z.K ψ x i) fun b k => ψ x * (2 * Z.K b 1 (tt x i j) * dx x i j k)))
    linear_combination -chi Z.K x i^p * QQ Z.nk (Z.C p) (ψ x) (VV Z.K ψ x i) * a
  simp only [Phi, sum_add_distrib, sum_sub_distrib, p3, sum_neg_distrib] at p1 p2
  --> p2 : ∑ x_1, Z.β (chi Z.K x x_1) * ψ x ^ 2 + ∑ x_1, PD Z 0 (chi Z.K x x_1) (chi Z.K x x_1) (ψ x) 0 (VV Z.K ψ x x_1) (VV Z.K ψ x x_1) ≤ ∑ x_1, dot (VV Z.K ψ x x_1 0) (VV Z.K ψ x x_1 0) / 2 + ∑ x_1, ∑ p ∈ range 5, chi Z.K x x_1 ^ p * ((1 - chi Z.K x x_1) * QQ Z.nk (Z.C p) (ψ x) (VV Z.K ψ x x_1) - QD Z.nk (Z.C p) (VV Z.K ψ x x_1) fun b => VV Z.K ψ x x_1 (b + 1))
  have p4 (i) : tt x i i = 0 ∧ dx x i i = 0 := ⟨by simp [tt, dot, dx], by ext; /-> i : Fin N;  x✝ : Fin 2  ⊢ dx x i i x✝ = 0 x✝ -/ simp [dx]⟩
  simp only [sum_erase_eq_sub (f := fun j => PD _ _ _ _ _ _ _ _) (mem_univ _), p4, sum_sub_distrib] at p1
  linarith only [p1, p2]
end Lo
end
end

/-! ## L4: Taylor models and Bernstein coefficients -/
section
open Finset
noncomputable section
namespace Lo
def TM (n : ℕ) (τ x : ℝ) (c : ℕ → ℝ) : Prop := |x - ∑ k ∈ range n, τ^k * c k| ≤ c n
def sg (n k : ℕ) (w : ℝ) : ℝ := if k < n then w else |w|
section
variable {n : ℕ} {τ x y : ℝ} {a b : ℕ → ℝ}
lemma TM.zero : TM n τ 0 fun _ => 0 := by simp [TM]
lemma TM.add (h : TM n τ x a) (g : TM n τ y b) : TM n τ (x+y) fun k => a k + b k := by
  simp only [TM, mul_add, sum_add_distrib, abs_le] at *; /-> h : -a n ≤ x - ∑ k ∈ range n, τ ^ k * a k ∧ x - ∑ k ∈ range n, τ ^ k * a k ≤ a n;  g : -b n ≤ y - ∑ k ∈ range n, τ ^ k * b k ∧ y - ∑ k ∈ range n, τ ^ k * b k ≤ b n  ⊢ -(a n + b n) ≤ x + y - (∑ x ∈ range n, τ ^ x * a x + ∑ x ∈ range n, τ ^ x * b x) ∧ x + y - (∑ x ∈ range n, τ ^ x * a x + ∑ x ∈ range n, τ ^ x * b x) ≤ a n + b n -/ constructor <;> linarith
lemma TM.smul (h : TM n τ x a) (w) : TM n τ (w*x) fun k => sg n k w * a k := by
  unfold TM
  --> ⊢ |w * x - ∑ k ∈ range n, τ ^ k * (fun k => sg n k w * a k) k| ≤ (fun k => sg n k w * a k) n
  rw [sum_congr rfl (g := fun k => w*(τ^k*a k)) fun k hk => by simp [sg, mem_range.1 hk]; ring, ← mul_sum, ← mul_sub, abs_mul]
  --> ⊢ |w| * |x - ∑ i ∈ range n, τ ^ i * a i| ≤ (fun k => sg n k w * a k) n
  simpa [sg] using mul_le_mul_of_nonneg_left h (abs_nonneg w)
lemma TM.sum {s : Finset ℕ} {x : ℕ → ℝ} {a : ℕ → ℕ → ℝ} (h : ∀ i ∈ s, TM n τ (x i) (a i)) : TM n τ (∑ i ∈ s, x i) fun k => ∑ i ∈ s, a i k := by
  induction s using Finset.cons_induction with
  --> h : ∀ i ∈ ∅, TM n τ (x i) (a i)  ⊢ TM n τ (∑ i ∈ ∅, x i) fun k => ∑ i ∈ ∅, a i k
  | empty => exact .zero
  --> a : ℕ;  h✝ : a ∉ s
  --> ih : (∀ i ∈ s, TM n τ (x i) (a✝ i)) → TM n τ (∑ i ∈ s, x i) fun k => ∑ i ∈ s, a✝ i k
  --> h : ∀ i ∈ cons a s h✝, TM n τ (x i) (a✝ i)
  --> ⊢ TM n τ (∑ i ∈ cons a s h✝, x i) fun k => ∑ i ∈ cons a s h✝, a✝ i k
  | cons a s _ ih => simp only [sum_cons, forall_mem_cons] at *; /-> h : TM n τ (x a) (a✝ a) ∧ ∀ x_1 ∈ s, TM n τ (x x_1) (a✝ x_1)  ⊢ TM n τ (x a + ∑ i ∈ s, x i) fun k => a✝ a k + ∑ i ∈ s, a✝ i k -/ exact h.1.add (ih h.2)
lemma TM.of (h : |x - ∑ k ∈ range n, τ^k * a k| ≤ |a n|) : TM n τ x fun k => sg n k (a k) := by
  unfold TM; rw [sum_congr rfl (g := fun k => τ^k*a k) fun k hk => by simp [sg, mem_range.1 hk]]; /-> ⊢ |x - ∑ k ∈ range n, τ ^ k * a k| ≤ (fun k => sg n k (a k)) n -/ simpa [sg]
def cst (y e : ℝ) (k : ℕ) : ℝ := if k = 0 then y else if k = 5 then e else 0
lemma TM.const {e} (h : |x-y| ≤ e) : TM 5 τ x (cst y e) := by simpa [TM, cst, sum_range_succ]
lemma TM.eq (h : TM n τ x a) (e : y = x) : TM n τ y a := e ▸ h
lemma pabs (t : τ ∈ Set.Icc (0:ℝ) 1) (k : ℕ) (x) : |τ^k*x| ≤ |x| := by
  rw [abs_mul, abs_pow, abs_of_nonneg t.1]; /-> ⊢ τ ^ k * |x| ≤ |x| -/ exact mul_le_of_le_one_left (abs_nonneg _) (pow_le_one₀ t.1 t.2)
lemma abs_sum_le {ι : Type} {s : Finset ι} {a b : ι → ℝ} (h : ∀ i ∈ s, |a i| ≤ b i) : |∑ i ∈ s, a i| ≤ ∑ i ∈ s, b i :=
  (abs_sum_le_sum_abs _ _).trans (sum_le_sum h)
lemma TM.trunc (t : τ ∈ Set.Icc (0:ℝ) 1) (n) (h : TM (5+n) τ x a) : TM 5 τ x fun k => if k < 5 then a k else a (5+n) + ∑ j ∈ range n, |a (5+j)| := by
  have := abs_sum_le fun j (_ : j ∈ range n) => pabs t (5+j) (a (5+j))
  --> this : |∑ i ∈ range n, τ ^ (5 + i) * a (5 + i)| ≤ ∑ i ∈ range n, |a (5 + i)|
  rw [TM, sum_range_add] at h
  --> h : |x - (∑ x ∈ range 5, τ ^ x * a x + ∑ x ∈ range n, τ ^ (5 + x) * a (5 + x))| ≤ a (5 + n)
  simp [TM, sum_range_succ, abs_le] at h this ⊢
  --> h : a 0 + τ * a 1 + τ ^ 2 * a 2 + τ ^ 3 * a 3 + τ ^ 4 * a 4 + … ≤ x + a (5 + n) ∧ x ≤ a (5 + n) + (a 0 + τ * a 1 + τ ^ 2 * a 2 + τ ^ 3 * a 3 + τ ^ 4 * a 4 + ∑ x ∈ range n, τ ^ (5 + x) * a (5 + x))
  --> this : -∑ i ∈ range n, |a (5 + i)| ≤ … ∧ ∑ i ∈ range n, τ ^ (5 + i) * a (5 + i) ≤ ∑ i ∈ range n, |a (5 + i)|
  --> ⊢ -∑ j ∈ range n, |a (5 + j)| ≤ x - (a 0 + τ * a 1 + τ ^ 2 * a 2 + τ ^ 3 * a 3 + τ ^ 4 * a 4) + a (5 + n) ∧ x ≤ … + (a 0 + τ * a 1 + τ ^ 2 * a 2 + τ ^ 3 * a 3 + τ ^ 4 * a 4)
  constructor <;> linarith
lemma TM.low (t : τ ∈ Set.Icc (0:ℝ) 1) (h : TM 5 τ x a) : a 0 - a 5 - ∑ j ∈ range 4, |a (j+1)| ≤ x := by
  have := abs_sum_le fun j (_ : j ∈ range 4) => pabs t (j+1) (a (j+1))
  --> this : |∑ i ∈ range 4, τ ^ (i + 1) * a (i + 1)| ≤ ∑ i ∈ range 4, |a (i + 1)|
  rw [TM, sum_range_succ'] at h
  --> h : |x - (∑ k ∈ range 4, τ ^ (k + 1) * a (k + 1) + τ ^ 0 * a 0)| ≤ a 5
  rw [abs_le] at h this; /-> h : -a 5 ≤ … ∧ x - (∑ k ∈ range 4, τ ^ (k + 1) * a (k + 1) + τ ^ 0 * a 0) ≤ a 5;  this : -∑ i ∈ range 4, |a (i + 1)| ≤ … ∧ ∑ i ∈ range 4, τ ^ (i + 1) * a (i + 1) ≤ ∑ i ∈ range 4, |a (i + 1)| -/ linarith
lemma TM.ex (t : τ ∈ Set.Icc (0:ℝ) 1) (h : TM 5 τ x a) : ∃ u : ℕ → ℝ, x = ∑ k ∈ range 6, u k ∧ (∀ k < 5, u k = τ^k*a k) ∧ ∀ k, |u k| ≤ |a k| := by
  refine ⟨fun k => if k = 5 then x - ∑ k ∈ range 5, τ^k * a k else τ^k*a k, by simp [sum_range_succ], fun k hk => if_neg hk.ne, fun k => ?_⟩
  --> k : ℕ  ⊢ |(fun k => if k = 5 then x - ∑ k ∈ range 5, τ ^ k * a k else τ ^ k * a k) k| ≤ |a k|
  beta_reduce; split_ifs with e
  --> e : k = 5  ⊢ |x - ∑ k ∈ range 5, τ ^ k * a k| ≤ |a k|
  · subst e; /-> ⊢ |x - ∑ k ∈ range 5, τ ^ k * a k| ≤ |a 5| -/ exact h.trans (le_abs_self _)
  --> e : ¬k = 5  ⊢ |τ ^ k * a k| ≤ |a k|
  · exact pabs t _ _
lemma TM.mul (t : τ ∈ Set.Icc (0:ℝ) 1) (h : TM 5 τ x a) (g : TM 5 τ y b) : TM 5 τ (x*y) fun k =>
    if k < 5 then ∑ i ∈ range (k+1), a i * b (k-i) else ∑ i ∈ range 6, |a i| * ∑ j ∈ range (i+1), |b (5-j)| := by
  obtain ⟨u, rfl, u1, u2⟩ := h.ex t
  --> u : ℕ → ℝ;  h : TM 5 τ (∑ k ∈ range 6, u k) a;  u1 : ∀ k < 5, u k = τ ^ k * a k
  --> u2 : ∀ (k : ℕ), |u k| ≤ |a k|  ⊢ TM 5 τ ((∑ k ∈ range 6, u k) * y) …
  obtain ⟨v, rfl, v1, v2⟩ := g.ex t
  --> v : ℕ → ℝ;  g : TM 5 τ (∑ k ∈ range 6, v k) b;  v1 : ∀ k < 5, v k = τ ^ k * b k
  --> v2 : ∀ (k : ℕ), |v k| ≤ |b k|  ⊢ TM 5 τ ((∑ k ∈ range 6, u k) * ∑ k ∈ range 6, v k) …
  refine le_trans (le_of_eq (congrArg abs ?_)) (abs_sum_le (s := range 6) (a := fun i => u i * ∑ j ∈ range (i+1), v (5-j)) fun i _ => ?_)
  --> ⊢ (∑ k ∈ range 6, u k) * ∑ k ∈ range 6, v k - ∑ k ∈ range 5, τ ^ k * (fun k => …) k = ∑ i ∈ range 6, u i * ∑ j ∈ range (i + 1), v (5 - j)
  · simp [sum_range_succ, u1, v1]; ring
  --> i : ℕ;  x✝ : i ∈ range 6
  --> ⊢ |u i * ∑ j ∈ range (i + 1), v (5 - j)| ≤ |a i| * ∑ j ∈ range (i + 1), |b (5 - j)|
  · rw [abs_mul]; /-> ⊢ |u i| * |∑ j ∈ range (i + 1), v (5 - j)| ≤ |a i| * ∑ j ∈ range (i + 1), |b (5 - j)| -/ exact mul_le_mul (u2 _) (abs_sum_le fun _ _ => v2 _) (abs_nonneg _) (abs_nonneg _)
lemma taylor (n : ℕ) (F : ℕ → ℝ → ℝ) (B : ℝ) (h : ∀ k, ∀ t, 0 ≤ t → HasDerivAt (F k) (F (k+1) t) t) (hB : ∀ t, 0 ≤ t → |F n t| ≤ B) (t : ℝ) (ht : 0 ≤ t) :
    |F 0 t - ∑ k ∈ range n, t^k * (F k 0 / k.factorial)| ≤ t^n * (B / n.factorial) := by
  have d (k : ℕ) (B t : ℝ) : HasDerivAt (fun t : ℝ => t^(k+1) * (B/(k+1).factorial)) (t^k*(B/k.factorial)) t :=
    ((hasDerivAt_pow _ _).mul_const _).congr_deriv (by simp [Nat.factorial_succ]; /-> hB : ∀ (t : ℝ), 0 ≤ t → |F n t| ≤ B✝;  ht : 0 ≤ t✝;  k : ℕ  ⊢ (↑k + 1) * t ^ k * (B / ((↑k + 1) * ↑k.factorial)) = t ^ k * (B / ↑k.factorial) -/ field_simp)
  induction n generalizing F t with
  --> hB : ∀ (t : ℝ), 0 ≤ t → |F 0 t| ≤ B
  --> ⊢ |F 0 t - ∑ k ∈ range 0, t ^ k * (F k 0 / ↑k.factorial)| ≤ t ^ 0 * (B / ↑(Nat.factorial 0))
  | zero => simpa using hB t ht
  | succ n ih =>
    --> ih : ∀ (F : ℕ → ℝ → ℝ), (∀ (k : ℕ) (t : ℝ), 0 ≤ t → HasDerivAt (F k) (F (k + 1) t) t) → (∀ (t : ℝ), 0 ≤ t → |F n t| ≤ B) → ∀ (t : ℝ), 0 ≤ t → |F 0 t - ∑ k ∈ range n, t ^ k * (F k 0 / ↑k.factorial)| ≤ t ^ n * (B / ↑n.factorial)
    --> hB : ∀ (t : ℝ), 0 ≤ t → |F (n + 1) t| ≤ B
    --> ⊢ |F 0 t - ∑ k ∈ range (n + 1), t ^ k * (F k 0 / ↑k.factorial)| ≤ t ^ (n + 1) * (B / ↑(n + 1).factorial)
    have D (t) (ht) := (h 0 t ht).fun_sub ((HasDerivAt.fun_sum fun k (_ : k ∈ range n) => d k (F (k+1) 0) t).add_const (F 0 0))
    --> D : ∀ (t : ℝ), 0 ≤ t → HasDerivAt (fun i => F 0 i - (∑ i_1 ∈ range n, i ^ (i_1 + 1) * (F (i_1 + 1) 0 / ↑(i_1 + 1).factorial) + F 0 0)) (F (0 + 1) t - ∑ i ∈ range n, t ^ i * (F (i + 1) 0 / ↑i.factorial)) t
    have := image_norm_le_of_norm_deriv_right_le_deriv_boundary (a := 0) (b := t) (fun s hs => (D s hs.1).continuousAt.continuousWithinAt)
      (fun s hs => (D s hs.1).hasDerivWithinAt) (by simp) (d n B) (fun s hs => ih (fun k => F (k+1)) (fun k => h _) hB s hs.1) ⟨ht, le_rfl⟩
    --> this : ‖F 0 t - (∑ i ∈ range n, t ^ (i + 1) * (F (i + 1) 0 / ↑(i + 1).factorial) + F 0 0)‖ ≤ t ^ (n + 1) * (B / ↑(n + 1).factorial)
    simpa [sum_range_succ'] using this
lemma TM.tay (t : τ ∈ Set.Icc (0:ℝ) 1) (F : ℕ → ℝ → ℝ) (h : ∀ k, ∀ t, 0 ≤ t → HasDerivAt (F k) (F (k+1) t) t) (hB : ∀ t, 0 ≤ t → |F n t| ≤ |F n 0|)
    (hx : x = F 0 τ) (ha : ∀ k, a k = F k 0 / k.factorial) : TM n τ x fun k => sg n k (a k) := by
  apply TM.of; simp only [hx, ha]
  --> ⊢ |F 0 τ - ∑ x ∈ range n, τ ^ x * (F x 0 / ↑x.factorial)| ≤ |F n 0 / ↑n.factorial|
  exact (taylor n F _ h hB τ t.1).trans ((le_abs_self _).trans ((pabs t _ _).trans (by simp [abs_div])))
lemma TM.exp (t : τ ∈ Set.Icc (0:ℝ) 1) {e h : ℝ} (he : 0 ≤ e) (hh : 0 ≤ h) (x) :
    TM n τ (Real.exp (-e*(x+h*τ))) fun k => sg n k ((-e*h)^k * Real.exp (-e*x) / k.factorial) := by
  refine .tay t (fun k τ => (-e*h)^k * Real.exp (-e*(x+h*τ))) (fun k s _ => ?_) (fun s hs => ?_) (by simp) (by simp)
  --> k : ℕ;  s : ℝ;  x✝ : 0 ≤ s
  --> ⊢ HasDerivAt (fun τ => (-e * h) ^ k * Real.exp (-e * (x + h * τ))) ((-e * h) ^ (k + 1) * Real.exp (-e * (x + h * s))) s
  · exact (((((hasDerivAt_id' s).const_mul h).const_add x).const_mul (-e)).exp.const_mul _).congr_deriv (by ring)
  --> s : ℝ;  hs : 0 ≤ s
  --> ⊢ |(-e * h) ^ n * Real.exp (-e * (x + h * s))| ≤ |(-e * h) ^ n * Real.exp (-e * (x + h * 0))|
  · simp only [abs_mul, Real.abs_exp, neg_mul]; /-> ⊢ |(-(e * h)) ^ n| * Real.exp (-(e * (x + h * s))) ≤ |(-(e * h)) ^ n| * Real.exp (-(e * (x + h * 0))) -/ gcongr
lemma TM.rpow (t : τ ∈ Set.Icc (0:ℝ) 1) {e h v : ℝ} (he : e ≤ 5) (hh : 0 ≤ h) (hx : 0 < x) (hv : v = x^e) :
    TM 5 τ ((x+h*τ)^e) fun k => sg 5 k ((∏ i ∈ range k, (e-i)*h) * (v/x^k) / k.factorial) := by
  refine .tay t (fun k τ => (∏ i ∈ range k, (e-i)*h) * (x+h*τ)^(e-k)) (fun k s hs => ?_) (fun s hs => ?_) (by simp) (by simp [hv, Real.rpow_sub hx])
  --> k : ℕ;  s : ℝ;  hs : 0 ≤ s
  --> ⊢ HasDerivAt (fun τ => (∏ i ∈ range k, (e - ↑i) * h) * (x + h * τ) ^ (e - ↑k)) ((∏ i ∈ range (k + 1), (e - ↑i) * h) * (x + h * s) ^ (e - ↑(k + 1))) s
  · exact (((((hasDerivAt_id' s).const_mul h).const_add x).rpow_const (.inl (by positivity))).const_mul _).congr_deriv (by simp [prod_range_succ, sub_sub]; /-> ⊢ (∏ i ∈ range k, (e - ↑i) * h) * (h * (e - ↑k) * (x + h * s) ^ (e - (↑k + 1))) = (∏ i ∈ range k, (e - ↑i) * h) * ((e - ↑k) * h) * (x + h * s) ^ (e - (↑k + 1)) -/ ring)
  --> s : ℝ;  hs : 0 ≤ s
  --> ⊢ |(∏ i ∈ range 5, (e - ↑i) * h) * (x + h * s) ^ (e - ↑5)| ≤ |(∏ i ∈ range 5, (e - ↑i) * h) * (x + h * 0) ^ (e - ↑5)|
  · simp only [abs_mul]
    --> ⊢ |∏ i ∈ range 5, (e - ↑i) * h| * |(x + h * s) ^ (e - ↑5)| ≤ |∏ i ∈ range 5, (e - ↑i) * h| * |(x + h * 0) ^ (e - ↑5)|
    exact mul_le_mul_of_nonneg_left (abs_le_abs_of_nonneg (by positivity) (Real.rpow_le_rpow_of_nonpos (by simpa) (by gcongr) (by simpa))) (abs_nonneg _)
end
lemma cover (b : ℕ → ℝ) (n : ℕ) (hn : 0 < n) {x : ℝ} (h0 : b 0 ≤ x) (h1 : x ≤ b n) : ∃ i < n, 0 ≤ b (i+1) - b i ∧ ∃ τ ∈ Set.Icc (0:ℝ) 1, x = b i + (b (i+1) - b i)*τ := by
  have : ∃ i < n, x ∈ Set.Icc (b i) (b (i+1)) := by
    induction n, hn using Nat.le_induction with
    --> h1 : x ≤ b (Nat.succ 0)  ⊢ ∃ i < Nat.succ 0, x ∈ Set.Icc (b i) (b (i + 1))
    | base => exact ⟨0, by simp, h0, h1⟩
    | succ n _ ih =>
      --> hmn✝ : Nat.succ 0 ≤ n;  ih : x ≤ b n → ∃ i < n, x ∈ Set.Icc (b i) (b (i + 1));  h1 : x ≤ b (n + 1)
      --> ⊢ ∃ i < n + 1, x ∈ Set.Icc (b i) (b (i + 1))
      rcases le_total x (b n) with h | h
      --> h : x ≤ b n
      · obtain ⟨i, hi, h⟩ := ih h; /-> i : ℕ;  hi : i < n;  h : x ∈ Set.Icc (b i) (b (i + 1)) -/ exact ⟨i, by omega, h⟩
      --> h : b n ≤ x
      · exact ⟨n, by simp, h, h1⟩
  obtain ⟨i, hi, h⟩ := this
  --> i : ℕ;  hi : i < n;  h : x ∈ Set.Icc (b i) (b (i + 1))
  have l := h.1.trans h.2
  --> l : b i ≤ b (i + 1)
  rw [← segment_eq_Icc l, segment_eq_image'] at h
  --> h : x ∈ (fun θ => b i + θ • (b (i + 1) - b i)) '' Set.Icc 0 1
  obtain ⟨τ, t, rfl⟩ := h
  --> τ : ℝ;  t : τ ∈ Set.Icc 0 1;  h0 : b 0 ≤ (fun θ => b i + θ • (b (i + 1) - b i)) τ
  --> h1 : (fun θ => b i + θ • (b (i + 1) - b i)) τ ≤ b n
  --> ⊢ ∃ i_1 < n, 0 ≤ b (i_1 + 1) - b i_1 ∧ ∃ τ_1 ∈ Set.Icc 0 1, (fun θ => b i + θ • (b (i + 1) - b i)) τ = b i_1 + (b (i_1 + 1) - b i_1) * τ_1
  exact ⟨i, hi, by simpa, τ, t, by simp [mul_comm]⟩
def bw (n : ℕ) (lo hi : ℝ) (k p : ℕ) : ℝ := ∑ j ∈ range (p+1), (hi-lo)^j * lo^(p-j) * p.choose j * ((k.choose j : ℝ) / n.choose j)
lemma bern {n : ℕ} (hn : n = 4 ∨ n = 5 ∨ n = 6) {τ lo hi : ℝ} (t : τ ∈ Set.Icc (0:ℝ) 1) {a : ℕ → ℝ}
    (h : ∀ k < n+1, 0 ≤ ∑ p ∈ range (n+1), bw n lo hi k p * a p) : 0 ≤ ∑ p ∈ range (n+1), (lo+(hi-lo)*τ)^p * a p := by
  have e (j) (hj : j ≤ n) : τ^j = ∑ k ∈ range (n+1), n.choose k * τ^k * (1-τ)^(n-k) * ((k.choose j : ℝ) / n.choose j) := by
    clear h
    rcases hn with rfl | rfl | rfl <;> interval_cases j <;> simp [sum_range_succ, Nat.choose] <;> ring
  have t0 := t.1
  --> t0 : 0 ≤ τ
  have t1 := sub_nonneg.2 t.2
  --> t1 : 0 ≤ 1 - τ
  refine (sum_nonneg fun k hk => mul_nonneg (show 0 ≤ n.choose k * τ^k * (1-τ)^(n-k) by positivity) (h k (mem_range.1 hk))).trans_eq ?_
  --> ⊢ ∑ i ∈ range (n + 1), ↑(n.choose i) * τ ^ i * (1 - τ) ^ (n - i) * ∑ p ∈ range (n + 1), bw n lo hi i p * a p = …
  simp only [mul_sum, bw, sum_mul]
  --> ⊢ ∑ x ∈ range (n + 1), ∑ x_1 ∈ range (n + 1), ∑ i ∈ range (x_1 + 1), ↑(n.choose x) * τ ^ x * (1 - τ) ^ (n - x) * ((hi - lo) ^ i * lo ^ (x_1 - i) * ↑(x_1.choose i) * (↑(x.choose i) / ↑(n.choose i)) * a x_1) = …
  rw [sum_comm]
  --> ⊢ ∑ y ∈ range (n + 1), ∑ x ∈ range (n + 1), ∑ i ∈ range (y + 1), … * ((hi - lo) ^ i * lo ^ (y - i) * ↑(y.choose i) * (↑(x.choose i) / ↑(n.choose i)) * a y) = …
  refine sum_congr rfl fun p hp => ?_
  --> p : ℕ;  hp : p ∈ range (n + 1)
  --> ⊢ ∑ x ∈ range (n + 1), ∑ i ∈ range (p + 1), … * ((hi - lo) ^ i * lo ^ (p - i) * ↑(p.choose i) * (↑(x.choose i) / ↑(n.choose i)) * a p) = (lo + (hi - lo) * τ) ^ p * a p
  rw [add_comm lo, add_pow, sum_mul, sum_comm]
  --> ⊢ ∑ y ∈ range (p + 1), ∑ x ∈ range (n + 1), … * ((hi - lo) ^ y * lo ^ (p - y) * ↑(p.choose y) * (↑(x.choose y) / ↑(n.choose y)) * a p) = ∑ i ∈ range (p + 1), ((hi - lo) * τ) ^ i * lo ^ (p - i) * ↑(p.choose i) * a p
  refine sum_congr rfl fun j hj => ?_
  --> j : ℕ;  hj : j ∈ range (p + 1)
  --> ⊢ ∑ x ∈ range (n + 1), … * ((hi - lo) ^ j * lo ^ (p - j) * ↑(p.choose j) * (↑(x.choose j) / ↑(n.choose j)) * a p) = ((hi - lo) * τ) ^ j * lo ^ (p - j) * ↑(p.choose j) * a p
  rw [mul_pow, e j (by simp at hp hj; /-> hp : p ≤ n;  hj : j ≤ p  ⊢ j ≤ n -/ omega)]
  --> ⊢ … = ((hi - lo) ^ j * ∑ k ∈ range (n + 1), ↑(n.choose k) * τ ^ k * (1 - τ) ^ (n - k) * (↑(k.choose j) / ↑(n.choose j))) * lo ^ (p - j) * ↑(p.choose j) * a p
  simp only [mul_sum, sum_mul]
  --> ⊢ … = ∑ i ∈ range (n + 1), (hi - lo) ^ j * (↑(n.choose i) * τ ^ i * (1 - τ) ^ (n - i) * (↑(i.choose j) / ↑(n.choose j))) * lo ^ (p - j) * ↑(p.choose j) * a p
  exact sum_congr rfl fun _ _ => by ring
lemma berns {n m : ℕ} (hn : n = 4 ∨ n = 5 ∨ n = 6) (b : ℕ → ℝ) (hm : 0 < m) {x : ℝ} (h0 : b 0 ≤ x) (h1 : x ≤ b m) {a : ℕ → ℝ}
    (h : ∀ i < m, ∀ k < n+1, 0 ≤ ∑ p ∈ range (n+1), bw n (b i) (b (i+1)) k p * a p) : 0 ≤ ∑ p ∈ range (n+1), x^p * a p := by
  obtain ⟨i, hi, -, τ, t, rfl⟩ := cover b m hm h0 h1
  --> i : ℕ;  hi : i < m;  τ : ℝ;  t : τ ∈ Set.Icc 0 1;  h0 : b 0 ≤ b i + (b (i + 1) - b i) * τ
  --> h1 : b i + (b (i + 1) - b i) * τ ≤ b m
  --> ⊢ 0 ≤ ∑ p ∈ range (n + 1), (b i + (b (i + 1) - b i) * τ) ^ p * a p
  exact bern hn t (h i hi)
lemma patch {n} (M : ℕ → ℕ → ℝ) (h : Psd n fun i j => if i = j ∧ M i j = 0 ∧ ∑ l ∈ range n, (|M i l| + |M l i|) = 0 then 1 else M i j) (x) : 0 ≤ bil n x x M := by
  refine (h fun i => if ∑ l ∈ range n, (|M i l| + |M l i|) = 0 then 0 else x i).trans_eq (sum_congr rfl fun i hi => sum_congr rfl fun j hj => ?_)
  --> i : ℕ;  hi : i ∈ range n;  j : ℕ;  hj : j ∈ range n
  --> ⊢ ((if ∑ l ∈ range n, (|M i l| + |M l i|) = 0 then 0 else x i) * (fun i j => if i = j ∧ M i j = 0 ∧ ∑ l ∈ range n, (|M i l| + |M l i|) = 0 then 1 else M i j) i j * if ∑ l ∈ range n, (|M j l| + |M l j|) = 0 then 0 else x j) = x i * M i j * x j
  have z (i j) (hj : j ∈ range n) (h : ∑ l ∈ range n, (|M i l| + |M l i|) = 0) : M i j = 0 ∧ M j i = 0 := by
    simpa [add_eq_zero_iff_of_nonneg] using (sum_eq_zero_iff_of_nonneg (fun _ _ => by positivity)).1 h j hj
  by_cases a : ∑ l ∈ range n, (|M i l| + |M l i|) = 0
  --> a : ∑ l ∈ range n, (|M i l| + |M l i|) = 0
  · simp [a, z i j hj a]
  --> a : ¬∑ l ∈ range n, (|M i l| + |M l i|) = 0
  by_cases b : ∑ l ∈ range n, (|M j l| + |M l j|) = 0
  --> b : ∑ l ∈ range n, (|M j l| + |M l j|) = 0
  · simp [b, z j i hi b]
  --> b : ¬∑ l ∈ range n, (|M j l| + |M l j|) = 0
  simp [a, b]
def fixE (n : ℕ) (M : ℕ → ℕ → ℕ → ℝ) (k i j : ℕ) : ℝ := ∑ l ∈ range 5, bw 4 0 1 k l * M i j l + if i = j then -(∑ l ∈ range n, (M i l 5 + M l i 5)) / 2 else 0
lemma fixE_le {n τ} (t : τ ∈ Set.Icc (0:ℝ) 1) {ι : Type} (S : Finset ι) (w : ι → ℝ) (hw : ∀ p, 0 ≤ w p) {X : ι → ℕ → ℕ → ℝ} {M : ι → ℕ → ℕ → ℕ → ℝ}
    (h : ∀ p, ∀ i < n, ∀ j < n, TM 5 τ (X p i j) (M p i j)) (x) (g : ∀ k < 5, 0 ≤ ∑ p ∈ S, w p * bil n x x (fixE n (M p) k)) : 0 ≤ ∑ p ∈ S, w p * bil n x x (X p) := by
  let D (p) := bil n x x fun i j => if i = j then -(∑ l ∈ range n, (M p i l 5 + M p l i 5)) / 2 else 0
  have e (b : ℕ → ℝ) (h : b 0 = 1) : ∑ l ∈ range 5, b l * ∑ p ∈ S, w p * (bil n x x (fun i j => M p i j l) + if l = 0 then D p else 0) =
      ∑ p ∈ S, w p * (bil n x x (fun i j => ∑ l ∈ range 5, b l * M p i j l) + D p) := by
    simp only [mul_sum, bil_sum, bil_mul]; rw [sum_comm]
    --> ⊢ ∑ y ∈ S, ∑ x_1 ∈ range 5, b x_1 * (w y * ((bil n x x fun i j => M y i j x_1) + if x_1 = 0 then D y else 0)) = ∑ x_1 ∈ S, w x_1 * ((∑ x_2 ∈ range 5, b x_2 * bil n x x fun a b => M x_1 a b x_2) + D x_1)
    exact sum_congr rfl fun _ _ => by simp [sum_range_succ, h]; /-> x✝¹ : ι;  x✝ : x✝¹ ∈ S  ⊢ (long) -/ ring
  have := bern (.inl rfl) (lo := 0) (hi := 1) t (fun k hk => (g k hk).trans_eq (Eq.trans (by unfold fixE; simp only [bil_add, D]) (e _ (by simp [bw])).symm))
  --> this : 0 ≤ ∑ p ∈ range (4 + 1), (0 + (1 - 0) * τ) ^ p * ∑ p_1 ∈ S, w p_1 * ((bil n x x fun i j => M p_1 i j p) + if p = 0 then D p_1 else 0)
  rw [e _ (by simp)] at this
  --> this : 0 ≤ ∑ p ∈ S, w p * ((bil n x x fun i j => ∑ l ∈ range 5, (0 + (1 - 0) * τ) ^ l * M p i j l) + D p)
  refine this.trans (sum_le_sum fun p _ => mul_le_mul_of_nonneg_left ?_ (hw p))
  --> p : ι;  x✝ : p ∈ S
  --> ⊢ (bil n x x fun i j => ∑ l ∈ range 5, (0 + (1 - 0) * τ) ^ l * M p i j l) + D p ≤ bil n x x (X p)
  have : D p = ∑ i ∈ range n, ∑ j ∈ range n, (-(x i^2 * M p i j 5/2) + -(x j^2 * M p i j 5/2)) := by
    simp only [sum_add_distrib]; nth_rw 2 [sum_comm]
    --> ⊢ D p = ∑ x_1 ∈ range n, ∑ x_2 ∈ range n, -(x x_1 ^ 2 * M p x_1 x_2 5 / 2) + ∑ y ∈ range n, ∑ x_1 ∈ range n, -(x y ^ 2 * M p x_1 y 5 / 2)
    simp only [← sum_add_distrib]
    --> ⊢ D p = ∑ x_1 ∈ range n, ∑ x_2 ∈ range n, (-(x x_1 ^ 2 * M p x_1 x_2 5 / 2) + -(x x_1 ^ 2 * M p x_2 x_1 5 / 2))
    refine sum_congr rfl fun i hi => ?_
    --> i : ℕ;  hi : i ∈ range n
    --> ⊢ ∑ b ∈ range n, x i * (fun i j => if i = j then (-∑ l ∈ range n, (M p i l 5 + M p l i 5)) / 2 else 0) i b * x b = ∑ x_1 ∈ range n, (-(x i ^ 2 * M p i x_1 5 / 2) + -(x i ^ 2 * M p x_1 i 5 / 2))
    simp only [mul_ite, ite_mul, mul_zero, zero_mul, sum_ite_eq, hi, if_true]
    --> ⊢ x i * (… / 2) * x i = …
    simp only [← sum_neg_distrib, sum_div, mul_sum, sum_mul]
    --> ⊢ ∑ i_1 ∈ range n, x i * (-(M p i i_1 5 + M p i_1 i 5) / 2) * x i = …
    exact sum_congr rfl fun _ _ => by ring
  simp only [this, bil, ← sum_add_distrib, zero_add, sub_zero, one_mul]
  --> ⊢ ∑ x_1 ∈ range n, ∑ x_2 ∈ range n, ((x x_1 * ∑ x ∈ range 5, τ ^ x * M p x_1 x_2 x) * x x_2 + (-(x x_1 ^ 2 * M p x_1 x_2 5 / 2) + -(x x_2 ^ 2 * M p x_1 x_2 5 / 2))) ≤ ∑ a ∈ range n, ∑ b ∈ range n, x a * X p a b * x b
  refine sum_le_sum fun i hi => sum_le_sum fun j hj => ?_
  --> i : ℕ;  hi : i ∈ range n;  j : ℕ;  hj : j ∈ range n
  --> ⊢ (x i * ∑ x ∈ range 5, τ ^ x * M p i j x) * x j + (-(x i ^ 2 * M p i j 5 / 2) + -(x j ^ 2 * M p i j 5 / 2)) ≤ x i * X p i j * x j
  obtain ⟨a, b⟩ := abs_le.1 (h p i (mem_range.1 hi) j (mem_range.1 hj))
  --> a : -M p i j 5 ≤ X p i j - ∑ k ∈ range 5, τ ^ k * M p i j k
  --> b : X p i j - ∑ k ∈ range 5, τ ^ k * M p i j k ≤ M p i j 5
  linear_combination (x i+x j)^2/4*a + (x i-x j)^2/4*b
lemma tail1 {R r e : ℝ} (m : ℕ) (hR : 0 < R) (h : R ≤ r) (he : m ≤ e*R^2) : r^m * Real.exp (-e*r^2) ≤ R^m * Real.exp (-e*R^2) := by
  obtain ⟨u, rfl⟩ : ∃ u, r = R*u := ⟨r/R, by field_simp⟩
  --> ⊢ (R * u) ^ m * Real.exp (-e * (R * u) ^ 2) ≤ R ^ m * Real.exp (-e * R ^ 2)
  have u1 : 1 ≤ u := by nlinarith
  have : u ≤ Real.exp (u^2-1) := le_trans (by nlinarith) (Real.add_one_le_exp _)
  rw [mul_pow, mul_assoc]; gcongr
  --> ⊢ u ^ m * Real.exp (-e * (R * u) ^ 2) ≤ Real.exp (-e * R ^ 2)
  calc _ ≤ Real.exp (u^2-1)^m * Real.exp (-e*(R*u)^2) := by gcongr
    _ ≤ _ := by
      rw [← Real.exp_nat_mul, ← Real.exp_add, Real.exp_le_exp]
      --> ⊢ ↑m * (u ^ 2 - 1) + -e * (R * u) ^ 2 ≤ -e * R ^ 2
      have : 0 ≤ u^2-1 := by nlinarith
      nlinarith only [this, he]
end Lo
end
end

/-! ## L5: the lower bound from the numerical facts -/
section
open Finset MeasureTheory
noncomputable section
namespace Lo
open Numerics (nk NG NC NQ NZ nP nF ex cf kc fid cl ell par tb wd gb fx zz b1 b2 n1 cm sid tlo FD)
def UU (f d : ℕ) (t : ℝ) : ℝ := gs NG ex (cf f d) t
def KK (j d : ℕ) (t : ℝ) : ℝ := UU j d t + kc j d * (1+t)^(-((2+d:ℕ):ℝ))
def vv (t : ℝ) : ℝ := 50 * (1e-6+t)^(-(1/2):ℝ) + -50 * (1+t)^(-(1/2):ℝ)
def ll (y : ℝ) : ℝ := ∑ p ∈ range 4, y^p * ell p
abbrev ZZ : Cert := ⟨nk, KK, fun p q ty a b => UU (fid p q ty a b), cl, vv, fun y => par 2 - 2*par 3*ll y⟩
lemma radU (f) : Rad (UU f) := fun d t _ => ⟨HasDerivAt.fun_sum (u := range NG) (A' := fun n => cf f (d+1) n * Real.exp (-ex n*t)) fun n _ =>
  (((hasDerivAt_id' t).const_mul (-ex n)).exp.const_mul (cf f d n)).congr_deriv (by unfold Numerics.cf; ring), by unfold UU gs; /-> ⊢ ContDiffAt ℝ 1 (fun t => ∑ n ∈ range NG, cf f d n * Real.exp (-ex n * t)) t -/ fun_prop⟩
lemma radK (j) : Rad (KK j) := fun d t ht => ⟨(radU j d t ht).1.fun_add <|
  ((((hasDerivAt_id' t).const_add 1).rpow_const (.inl (by positivity))).const_mul _).congr_deriv (by
    --> ⊢ kc j d * (1 * -↑(2 + d) * (1 + t) ^ (-↑(2 + d) - 1)) = kc j (d + 1) * (1 + t) ^ (-↑(2 + (d + 1)))
    unfold Numerics.kc; rw [prod_range_succ]; push_cast; /-> ⊢ (Numerics.keps j * ∏ i ∈ range d, (-2 - ↑i)) * (1 * -(2 + ↑d) * (1 + t) ^ (-(2 + ↑d) - 1)) = Numerics.keps j * ((∏ i ∈ range d, (-2 - ↑i)) * (-2 - ↑d)) * (1 + t) ^ (-(2 + (↑d + 1))) -/ ring_nf),
  (radU j d t ht).2.add (contDiffAt_const.mul (.rpow_const_of_ne (by fun_prop) (by positivity)))⟩
lemma TM.ite {n τ x y} {a b : ℕ → ℝ} {P : Prop} [Decidable P] (h : TM n τ x a) (g : TM n τ y b) : TM n τ (if P then x else y) fun k => if P then a k else b k := by
  split_ifs <;> assumption
structure Cell (c : ℕ) (τ r L : ℝ) (v : ℝ → ℝ) : Prop where
  a : ∀ p q w m j l d ty a b, m ≤ 4 → TM 5 τ (L * atom KK (fun ty a b => UU (fid p q ty a b)) r w m j l d ty a b) fun k => Numerics.atm c k p q w m j l d ty a b
  k : ∀ j l, l ≤ 4 → TM 5 τ (L * (r^l * KK j l (r^2))) (Numerics.ak c j l)
  v : TM 5 τ (L * v (r^2)) (Numerics.av c)
lemma Cell.pm {c τ r L v} (h : Cell c τ r L v) (s p q i j) : TM 5 τ (L * PM {ZZ with v := v} r s p q i j) (Numerics.PM c s p q i j) := by
  have hk (w j l) (hl : l ≤ 4) : TM 5 τ (L * atk KK r w j l) fun k => Numerics.atk c k w j l := ((h.k j l hl).smul w).eq (mul_left_comm ..)
  have h1 (p q a b) : TM 5 τ (L * EX {ZZ with v := v} r p q s a b) fun k => Numerics.EX c k p q s a b := by
    simp only [EX, e0, e1, show Numerics.vt = vt from rfl, Numerics.EX, Numerics.e0, Numerics.e1, mul_add L, mul_ite, mul_zero, mul_sum]
    repeat' first | with_reducible apply TM.zero | with_reducible apply TM.add | with_reducible apply TM.ite | with_reducible refine TM.sum fun _ _ => ?_ | ((with_reducible apply h.a); decide) | with_reducible exact h.v
  have h2 (p q a b) : TM 5 τ (L * ES {ZZ with v := v} r p q s a b) fun k => Numerics.ES c k p q s a b := by
    simp only [ES, es, Numerics.ES, Numerics.es, mul_add L, mul_ite, mul_zero, mul_sum]
    repeat' first | with_reducible apply TM.zero | with_reducible apply TM.ite | with_reducible refine TM.sum fun _ _ => ?_ | ((with_reducible apply hk); decide)
  simp only [PM, emb, mul_add L, mul_ite, mul_zero, mul_sum]
  refine .add (.add ?_ ?_) (.add ?_ ?_) <;> refine .sum fun _ _ => .sum fun _ _ => .ite ?_ .zero
  --> x✝² : x✝³ ∈ range (nk + 2);  x✝ : x✝¹ ∈ range (nk + 2)
  --> ⊢ TM 5 τ (L * EX { nk := nk, K := KK, U := fun p q ty a b => UU (fid p q ty a b), C := cl, v := v, β := fun y => par 2 - 2 * par 3 * ll y } r p q s x✝³ x✝¹) fun k => Numerics.EX c k p q s x✝³ x✝¹
  exacts [h1 .., h2 .., h1 .., h2 ..]
structure In (c : ℕ) (τ r : ℝ) : Prop where
  t : τ ∈ Set.Icc (0:ℝ) 1
  w : 0 ≤ wd c
  b : 0 ≤ tb c
  e : r^2 = tb c + wd c * τ
  r : 0 ≤ r
variable {c : ℕ} {τ r : ℝ}
lemma In.pow (h : In c τ r) {x e v : ℝ} (hx : 0 < x) (he : e ≤ 5) (hv : 0 ≤ x+tb c → v = (x+tb c)^e) : TM 5 τ ((x+r^2)^e) (Numerics.powT c (x+tb c) e v) :=
  (TM.rpow h.t he h.w (add_pos_of_pos_of_nonneg hx h.b) (hv (add_nonneg hx.le h.b))).eq (by rw [h.e, add_assoc])
lemma In.rp (h : In c τ r) (m) : TM 5 τ (r^m) (Numerics.RP c m) := by
  have b := h.b
  --> b : 0 ≤ tb c
  have : TM 5 τ r (Numerics.R1 c) := by
    refine ((h.pow (x := 1e-16) (by norm_num) (by norm_num) fun _ => Real.sqrt_eq_rpow _).add (.const (x := r - √(1e-16+r^2)) (y := 0) ?_)).eq (by simp [Real.sqrt_eq_rpow])
    --> ⊢ |r - √(1e-16 + r ^ 2) - 0| ≤ 1e-16 / √(1e-16 + tb c)
    have a1 : r ≤ √(1e-16+r^2) := Real.le_sqrt_of_sq_le (by norm_num)
    have a2 : √(1e-16+tb c) ≤ √(1e-16+r^2) := by gcongr; /-> ⊢ tb c ≤ r ^ 2 -/ nlinarith [h.e, h.w, h.t.1]
    have a3 := Real.sq_sqrt (show 0 ≤ 1e-16+r^2 by positivity)
    --> a3 : √(1e-16 + r ^ 2) ^ 2 = 1e-16 + r ^ 2
    rw [abs_of_nonpos (by linarith), le_div_iff₀ (by positivity)]
    --> ⊢ -(r - √(1e-16 + r ^ 2) - 0) * √(1e-16 + tb c) ≤ 1e-16
    nlinarith [h.r]
  change TM 5 τ _ fun k => Numerics.RP c m k
  --> ⊢ TM 5 τ (r ^ m) fun k => Numerics.RP c m k
  induction m with
  --> ⊢ TM 5 τ (r ^ 0) fun k => Numerics.RP c 0 k
  | zero => rw [funext (Numerics.RP.eq_1 c 0)]; /-> ⊢ TM 5 τ (r ^ 0) fun k => (fun x => if 0 = 0 then Numerics.cst 1 0 x else if x < 5 then ∑ u ∈ range (x + 1), Numerics.RP c (0 - 1) u * Numerics.R1 c (x - u) else ∑ u ∈ range 6, |Numerics.RP c (0 - 1) u| * ∑ v ∈ range (u + 1), |Numerics.R1 c (5 - v)|) k -/ exact TM.const (y := 1) (e := 0) (by simp)
  --> ih : TM 5 τ (r ^ m) fun k => Numerics.RP c m k
  --> ⊢ TM 5 τ (r ^ (m + 1)) fun k => Numerics.RP c (m + 1) k
  | succ m ih => simp only [Numerics.RP.eq_1 c (m+1)]; /-> ⊢ TM 5 τ (r ^ (m + 1)) fun k => if m + 1 = 0 then Numerics.cst 1 0 k else if k < 5 then ∑ u ∈ range (k + 1), Numerics.RP c (m + 1 - 1) u * Numerics.R1 c (k - u) else ∑ u ∈ range 6, |Numerics.RP c (m + 1 - 1) u| * ∑ v ∈ range (u + 1), |Numerics.R1 c (5 - v)| -/ exact ih.mul h.t this
lemma In.gs (h : In c τ r) {e : ℕ → ℝ} (he : ∀ n < NG, 0 < e n) (a) : TM (5+19) τ (gs NG e a (r^2)) fun k => ∑ n ∈ range NG, sg 24 k (a n) * Numerics.expT c (e n) k := by
  rw [h.e]; /-> ⊢ TM (5 + 19) τ (Lo.gs NG e a (tb c + wd c * τ)) … -/ exact .sum fun n hn => (TM.exp h.t (he n (mem_range.1 hn)).le h.w _).smul _
lemma isq_eq {x : ℝ} (h : 0 ≤ x) : 1/√x = x^(-(1/2):ℝ) := by rw [Real.rpow_neg h, Real.sqrt_eq_rpow, one_div]
def vw (c : ℕ) (t : ℝ) : ℝ := if c < Numerics.dim 7 then vv t else 25*0.999999 * (1/√(1+t))^3 + 18.75*0.999999^2 * (1/√(1+t))^5
lemma In.isp (h : In c τ r) (n : ℕ) : TM 5 τ ((1/√(1+r^2))^n) (Numerics.isp c n) := by
  have e {x : ℝ} (h : 0 ≤ x) : (1/√x)^n = x^(-(1/2)*n:ℝ) := by rw [isq_eq h, Real.rpow_mul_natCast h]
  exact (h.pow one_pos (by linarith [n.cast_nonneg (α := ℝ)]) e).eq (e (by positivity))
lemma In.cell (h : In c τ r) (he : ∀ n < NG, 0 < ex n) (hc : c < NC) : Cell c τ r 1 (vw c) := by
  have u (f d) : TM 5 τ (UU f d (r^2)) (Numerics.UT c f d) := (h.gs he _).trunc h.t
  have k (j d) : TM 5 τ (KK j d (r^2)) (Numerics.KT c j d) := (u j d).add ((h.pow one_pos ((neg_nonpos.2 (by positivity)).trans (by norm_num)) fun h => by rw [Real.rpow_neg h, Real.rpow_natCast, one_div]).smul _)
  refine ⟨fun p q w m j l d ty a b _ => ?_, fun j l _ => ?_, ?_⟩
  --> p q : ℕ;  w : ℝ;  m j l d ty a b : ℕ;  x✝ : m ≤ 4
  --> ⊢ TM 5 τ (1 * atom KK (fun ty a b => UU (fid p q ty a b)) r w m j l d ty a b) fun k => Numerics.atm c k p q w m j l d ty a b
  · simp only [Numerics.atm, if_pos hc, one_mul]
    --> ⊢ TM 5 τ (atom KK (fun ty a b => UU (fid p q ty a b)) r w m j l d ty a b) fun k => Numerics.sg 5 k w * if k < 5 then ∑ u ∈ range (k + 1), Numerics.RL c m j l u * Numerics.UT c (fid p q ty a b) d (k - u) else ∑ u ∈ range 6, |Numerics.RL c m j l u| * ∑ v ∈ range (u + 1), |Numerics.UT c (fid p q ty a b) d (5 - v)|
    refine (TM.mul h.t (a := Numerics.RL c m j l) ?_ (u _ _)).smul _
    --> ⊢ TM 5 τ (r ^ m * if l = 0 then 1 else KK j l (r ^ 2)) (Numerics.RL c m j l)
    rw [mul_ite, mul_one]; /-> ⊢ TM 5 τ (if l = 0 then r ^ m else r ^ m * KK j l (r ^ 2)) (Numerics.RL c m j l) -/ exact .ite (h.rp m) ((h.rp m).mul h.t (k _ _))
  --> j l : ℕ;  x✝ : l ≤ 4  ⊢ TM 5 τ (1 * (r ^ l * KK j l (r ^ 2))) (Numerics.ak c j l)
  · unfold Numerics.ak; simp only [if_pos hc, one_mul]; /-> ⊢ TM 5 τ (r ^ l * KK j l (r ^ 2)) fun k => Numerics.RK c l j l k -/ exact (h.rp l).mul h.t (k _ _)
  --> ⊢ TM 5 τ (1 * vw c (r ^ 2)) (Numerics.av c)
  · unfold Numerics.av; simp only [if_pos hc, one_mul]
    --> ⊢ TM 5 τ (vw c (r ^ 2)) fun k => if c < Numerics.dim 7 then Numerics.sg 5 k 50 * Numerics.isq c 1e-6 k + Numerics.sg 5 k (-50) * Numerics.isq c 1 k else Numerics.sg 5 k (25 * 0.999999) * Numerics.isp c 3 k + Numerics.sg 5 k (18.75 * 0.999999 ^ 2) * Numerics.isp c 5 k
    refine TM.ite ?_ (((h.isp 3).smul _).add ((h.isp 5).smul _))
    --> ⊢ TM 5 τ (vv (r ^ 2)) fun k => …
    exact ((h.pow (by norm_num) (by norm_num) isq_eq).smul _).add ((h.pow (by norm_num) (by norm_num) isq_eq).smul _)
lemma tailcell (R1 : 1 ≤ par 0) (hr : par 0 ≤ r) (he : ∀ n < NG, 8 ≤ ex n * par 0^2) : Cell NC 0 r ((1+r^2)^2) (fun t => 1/(1+t)^2) := by
  have r1 := R1.trans hr
  --> r1 : 1 ≤ r
  have r2 : 1 ≤ r^2 := one_le_pow₀ r1
  have u (f d) {m} (hm : m ≤ 4) : |(1+r^2)^2 * r^m * UU f d (r^2)| ≤ gb f d := by
    have : (1+r^2)^2 * r^m ≤ 4*r^8 := calc _ ≤ (r^2+r^2)^2 * r^4 := by gcongr
      _ = _ := by ring
    rw [UU, gs, Numerics.gb, mul_sum, mul_sum]
    --> ⊢ |∑ i ∈ range NG, (1 + r ^ 2) ^ 2 * r ^ m * (cf f d i * Real.exp (-ex i * r ^ 2))| ≤ ∑ i ∈ range NG, 4 * (|cf f d i| * (par 0 ^ 8 * Real.exp (-ex i * par 0 ^ 2)))
    refine abs_sum_le fun n hn => ?_
    --> n : ℕ;  hn : n ∈ range NG
    --> ⊢ |(1 + r ^ 2) ^ 2 * r ^ m * (cf f d n * Real.exp (-ex n * r ^ 2))| ≤ 4 * (|cf f d n| * (par 0 ^ 8 * Real.exp (-ex n * par 0 ^ 2)))
    rw [abs_mul, abs_of_nonneg (by positivity), abs_mul, Real.abs_exp]
    --> ⊢ (1 + r ^ 2) ^ 2 * r ^ m * (|cf f d n| * Real.exp (-ex n * r ^ 2)) ≤ …
    grw [this, ← tail1 8 (by positivity) hr (he n (mem_range.1 hn))]
    --> ⊢ 4 * r ^ 8 * (|cf f d n| * Real.exp (-ex n * r ^ 2)) ≤ 4 * (|cf f d n| * (r ^ 8 * Real.exp (-ex n * r ^ 2)))
    exact le_of_eq (by ring)
  have pw (l : ℕ) : (1+r^2)^2 * (1+r^2)^(-((2+l:ℕ):ℝ)) = 1/(1+r^2)^l := by
    rw [Real.rpow_neg (by positivity), Real.rpow_natCast, pow_add]; /-> ⊢ (1 + r ^ 2) ^ 2 * ((1 + r ^ 2) ^ 2 * (1 + r ^ 2) ^ l)⁻¹ = 1 / (1 + r ^ 2) ^ l -/ field_simp
  refine ⟨fun p q w m j l d ty a b hm => ?_, fun j l hl => ?_, ?_⟩
  --> p q : ℕ;  w : ℝ;  m j l d ty a b : ℕ;  hm : m ≤ 4
  --> ⊢ TM 5 0 ((1 + r ^ 2) ^ 2 * atom KK (fun ty a b => UU (fid p q ty a b)) r w m j l d ty a b) fun k => Numerics.atm NC k p q w m j l d ty a b
  · simp only [Numerics.atm, lt_irrefl, if_false, atom]
    --> ⊢ TM 5 0 ((1 + r ^ 2) ^ 2 * (w * ((r ^ m * if l = 0 then 1 else KK j l (r ^ 2)) * UU (fid p q ty a b) d (r ^ 2)))) fun k => Numerics.sg 5 k w * Numerics.cst 0 ((1 + (gb j l + |kc j l|)) * gb (fid p q ty a b) d) k
    rw [mul_left_comm]
    --> ⊢ TM 5 0 (w * ((1 + r ^ 2) ^ 2 * …)) …
    refine (TM.const (y := 0) ?_).smul w
    --> ⊢ |(1 + r ^ 2) ^ 2 * … - 0| ≤ (1 + (gb j l + |kc j l|)) * gb (fid p q ty a b) d
    have k0 := u j l (m := 0) (by simp)
    --> k0 : |(1 + r ^ 2) ^ 2 * r ^ 0 * UU j l (r ^ 2)| ≤ gb j l
    have k1 : |UU j l (r^2)| ≤ gb j l := le_trans (by rw [abs_mul]; exact le_mul_of_one_le_left (abs_nonneg _) (le_trans (by nlinarith only [r2]) (le_abs_self _))) k0
    have k2 := (abs_nonneg _).trans k1
    --> k2 : 0 ≤ gb j l
    have k : |if l = 0 then 1 else KK j l (r^2)| ≤ 1 + (gb j l + |kc j l|) := by
      split_ifs
      --> h✝ : l = 0  ⊢ |1| ≤ 1 + (gb j l + |kc j l|)
      · simp; /-> ⊢ 0 ≤ gb j l + |kc j l| -/ positivity
      --> h✝ : ¬l = 0  ⊢ |KK j l (r ^ 2)| ≤ 1 + (gb j l + |kc j l|)
      grw [KK, abs_add_le, k1, abs_mul, abs_of_nonneg (a := _^_) (by positivity), Real.rpow_le_one_of_one_le_of_nonpos (by linarith) (neg_nonpos.2 (by positivity))]
      --> ⊢ gb j l + |kc j l| * 1 ≤ 1 + (gb j l + |kc j l|)
      simp
    refine le_trans (le_of_eq ?_) (mul_le_mul k (u _ d hm) (abs_nonneg _) (by positivity))
    --> ⊢ … = |if l = 0 then 1 else KK j l (r ^ 2)| * |(1 + r ^ 2) ^ 2 * r ^ m * UU (fid p q ty a b) d (r ^ 2)|
    rw [← abs_mul]; congr 1; /-> ⊢ … = (if l = 0 then 1 else KK j l (r ^ 2)) * ((1 + r ^ 2) ^ 2 * r ^ m * UU (fid p q ty a b) d (r ^ 2)) -/ ring
  --> j l : ℕ;  hl : l ≤ 4  ⊢ TM 5 0 ((1 + r ^ 2) ^ 2 * (r ^ l * KK j l (r ^ 2))) (Numerics.ak NC j l)
  · unfold Numerics.ak; simp only [lt_irrefl, if_false]
    --> ⊢ TM 5 0 … fun k => Numerics.cst 0 (gb j l) k + if l = 0 then Numerics.cst (kc j l) 0 k else Numerics.cst 0 (|kc j l| * (1 / par 0) ^ l) k
    refine ((TM.const (y := 0) (by rw [sub_zero]; exact u j l hl)).add (y := kc j l * (r/(1+r^2))^l) ?_).eq (by rw [KK, div_pow]; /-> ⊢ (1 + r ^ 2) ^ 2 * (r ^ l * (UU j l (r ^ 2) + kc j l * (1 + r ^ 2) ^ (-↑(2 + l)))) = (1 + r ^ 2) ^ 2 * r ^ l * UU j l (r ^ 2) + kc j l * (r ^ l / (1 + r ^ 2) ^ l) -/ linear_combination kc j l * r^l * pw l)
    --> ⊢ TM 5 0 (kc j l * (r / (1 + r ^ 2)) ^ l) fun k => …
    split_ifs with h
    --> h : l = 0  ⊢ TM 5 0 (kc j l * (r / (1 + r ^ 2)) ^ l) fun k => Numerics.cst (kc j l) 0 k
    · exact .const (by simp [h])
    --> h : ¬l = 0
    --> ⊢ TM 5 0 (kc j l * (r / (1 + r ^ 2)) ^ l) fun k => Numerics.cst 0 (|kc j l| * (1 / par 0) ^ l) k
    refine .const ?_
    --> ⊢ |kc j l * (r / (1 + r ^ 2)) ^ l - 0| ≤ |kc j l| * (1 / par 0) ^ l
    rw [sub_zero, abs_mul, abs_of_nonneg (a := _^_) (by positivity)]
    --> ⊢ |kc j l| * (r / (1 + r ^ 2)) ^ l ≤ |kc j l| * (1 / par 0) ^ l
    gcongr _ * ?_^_
    --> ⊢ r / (1 + r ^ 2) ≤ 1 / par 0
    rw [div_le_div_iff₀ (by positivity) (by positivity)]; /-> ⊢ r * par 0 ≤ 1 * (1 + r ^ 2) -/ nlinarith
  --> ⊢ TM 5 0 ((1 + r ^ 2) ^ 2 * (1 / (1 + r ^ 2) ^ 2)) (Numerics.av NC)
  · unfold Numerics.av; simp only [lt_irrefl, if_false]
    --> ⊢ TM 5 0 ((1 + r ^ 2) ^ 2 * (1 / (1 + r ^ 2) ^ 2)) fun k => Numerics.cst 1 0 k
    exact .const (by rw [mul_one_div_cancel (by positivity)]; /-> ⊢ |1 - 1| ≤ 0 -/ simp)
lemma vv_eq {t} (h : 0 ≤ t) : vv t = 50/√(1e-6+t) - 50/√(1+t) := by
  rw [vv, ← isq_eq (by positivity), ← isq_eq (by positivity)]; /-> ⊢ 50 * (1 / √(1e-6 + t)) + -50 * (1 / √(1 + t)) = 50 / √(1e-6 + t) - 50 / √(1 + t) -/ ring
lemma vw_le {t} (h : 0 ≤ t) : vw c t ≤ vv t := by
  unfold vw; split_ifs; /-> h✝ : c < Numerics.dim 7  ⊢ vv t ≤ vv t -/ rfl
  --> h✝ : ¬c < Numerics.dim 7
  --> ⊢ 25 * 0.999999 * (1 / √(1 + t)) ^ 3 + 18.75 * 0.999999 ^ 2 * (1 / √(1 + t)) ^ 5 ≤ vv t
  have e : 0.999999 = √(1+t)^2 - √(1e-6+t)^2 := by rw [Real.sq_sqrt (by positivity), Real.sq_sqrt (by positivity)]; /-> ⊢ 0.999999 = 1 + t - (1e-6 + t) -/ norm_num
  rw [vv_eq h, e, ← sub_nonneg]
  --> ⊢ 0 ≤ 50 / √(1e-6 + t) - 50 / √(1 + t) - (25 * (√(1 + t) ^ 2 - √(1e-6 + t) ^ 2) * (1 / √(1 + t)) ^ 3 + 18.75 * (√(1 + t) ^ 2 - √(1e-6 + t) ^ 2) ^ 2 * (1 / √(1 + t)) ^ 5)
  have a0 : 0 < √(1e-6+t) := by positivity
  have b0 : 0 < √(1+t) := by positivity
  have ab : 0 ≤ √(1+t) - √(1e-6+t) := sub_nonneg.2 (by gcongr; /-> ⊢ 1e-6 ≤ 1 -/ norm_num)
  generalize √(1e-6+t) = A, √(1+t) = B at a0 b0 ab ⊢
  --> A B : ℝ;  a0 : 0 < A;  b0 : 0 < B;  ab : 0 ≤ B - A
  --> ⊢ 0 ≤ 50 / A - 50 / B - (25 * (B ^ 2 - A ^ 2) * (1 / B) ^ 3 + 18.75 * (B ^ 2 - A ^ 2) ^ 2 * (1 / B) ^ 5)
  exact (show 0 ≤ 50*(B-A)^3*(8*B^2+9*A*B+3*A^2)/(8*A*B^5) by positivity).trans_eq (by field_simp; /-> ⊢ 50 * (B - A) ^ 3 * (B * (B * 8 + A * 9) + A ^ 2 * 3) = 8 * (50 * B ^ 4 * (B - A) - A * (B ^ 2 - A ^ 2) * (B ^ 2 * 25 + (B ^ 2 - A ^ 2) * 18.75)) -/ ring)
lemma vv_tail {t} (h : 1 ≤ t) : 1/(1+t)^2 ≤ vv t := by
  rw [vv_eq (by positivity)]
  --> ⊢ 1 / (1 + t) ^ 2 ≤ 50 / √(1e-6 + t) - 50 / √(1 + t)
  have a := Real.sq_sqrt (show 0 ≤ 1e-6+t by positivity)
  --> a : √(1e-6 + t) ^ 2 = 1e-6 + t
  have b := Real.sq_sqrt (show 0 ≤ 1+t by positivity)
  --> b : √(1 + t) ^ 2 = 1 + t
  have a0 : 0 < √(1e-6+t) := by positivity
  have ab : √(1e-6+t) ≤ √(1+t) := by gcongr; norm_num
  have b1 : 1 ≤ √(1+t) := Real.one_le_sqrt.2 (by linarith)
  generalize √(1e-6+t) = A at *; generalize √(1+t) = B at *
  --> A : ℝ;  a : A ^ 2 = 1e-6 + t;  a0 : 0 < A;  B : ℝ;  b : B ^ 2 = 1 + t;  b1 : 1 ≤ B;  ab : A ≤ B
  --> ⊢ 1 / (1 + t) ^ 2 ≤ 50 / A - 50 / B
  have : 1 ≤ 50*(B-A)*B := by norm_num at a; /-> a : A ^ 2 = 1 / 1000000 + t -/ nlinarith
  rw [← b]
  --> ⊢ 1 / (B ^ 2) ^ 2 ≤ 50 / A - 50 / B
  calc _ = 1/(B*B*B*B) := by ring
    _ ≤ 50*(B-A)*B/(A*B*B*1) := by gcongr
    _ = _ := by field_simp
lemma PM_mono (Z : Cert) {v : ℝ → ℝ} (h : v (r^2) ≤ Z.v (r^2)) (s p q x) : bil (2*Z.nk+3) x x (PM {Z with v := v} r s p q) ≤ bil (2*Z.nk+3) x x (PM Z r s p q) := by
  have X1 : ∀ a < Z.nk+2, a < 2*Z.nk+3 ∧ x a = x a := fun a ha => ⟨by omega, rfl⟩
  have X2 : ∀ a < Z.nk+2, pr Z.nk a < 2*Z.nk+3 ∧ x (pr Z.nk a) = x (pr Z.nk a) := fun a ha => ⟨by unfold pr; split_ifs <;> omega, rfl⟩
  unfold PM
  simp only [bil_add, bil_emb X1 X2, bil_emb X2 X1]
  refine add_le_add (add_le_add ?_ le_rfl) (add_le_add ?_ le_rfl)
  --> ⊢ bil (Z.nk + 2) x (fun a => x (pr Z.nk a)) (EX … r p q s) ≤ bil (Z.nk + 2) x (fun a => x (pr Z.nk a)) (EX Z r p q s)
  all_goals
    refine sum_le_sum fun a _ => sum_le_sum fun b _ => ?_
    simp only [EX, mul_add, add_mul]
    refine add_le_add le_rfl ?_
    split_ifs with _ e
    · simp [e, pr]; linear_combination x 0^2*h
    all_goals rfl
section
variable (F : Facts)
include F
lemma cells (hr : 0 ≤ r) : ∃ c < NC+1, ∃ τ ∈ Set.Icc (0:ℝ) 1, ∃ L v, 0 < L ∧ (c < NC → L = 1) ∧ v (r^2) ≤ vv (r^2) ∧ Cell c τ r L v := by
  obtain ⟨⟨-, -, c0, -, R1, -, t0, -, t1, -⟩, he, ht, -⟩ := F.1
  --> c0 : 0 < NC;  R1 : 1 ≤ par 0;  t0 : tb 0 = 0;  t1 : par 0 ^ 2 ≤ tb NC
  --> he : ∀ n < NG, 0 < ex n ∧ 8 ≤ ex n * par 0 ^ 2 ∧ (n = 0 ∨ 3 ≤ (fx n - fx 0) * par 1 ^ 2)
  --> ht : ∀ c < NC + 1 + NQ, 0 ≤ tb c
  rcases le_total r (par 0) with h | h
  --> h : r ≤ par 0
  · obtain ⟨c, hc, w, τ, t, e⟩ := cover tb NC c0 (t0.trans_le (sq_nonneg r)) (le_trans (by gcongr) t1)
    --> c : ℕ;  hc : c < NC;  w : 0 ≤ tb (c + 1) - tb c;  τ : ℝ;  t : τ ∈ Set.Icc 0 1
    --> e : r ^ 2 = tb c + (tb (c + 1) - tb c) * τ
    exact ⟨c, by omega, τ, t, 1, vw c, one_pos, fun _ => rfl, vw_le (sq_nonneg r), In.cell ⟨t, w, ht c (by omega), e, hr⟩ (fun n hn => (he n hn).1) hc⟩
  --> h : par 0 ≤ r
  · exact ⟨NC, by omega, 0, by simp, (1+r^2)^2, fun t => 1/(1+t)^2, by positivity, by simp, vv_tail (one_le_pow₀ (R1.trans h)), tailcell R1 h fun n hn => (he n hn).2.1⟩
lemma kok : KOk KK := ⟨radK, fun t ht => by
  --> ⊢ 0 ≤ KK 0 0 t
  obtain ⟨c, hc, τ, u, L, v, L0, -, -, h⟩ := cells F (Real.sqrt_nonneg t)
  --> c : ℕ;  hc : c < NC + 1;  τ : ℝ;  u : τ ∈ Set.Icc 0 1;  L : ℝ;  v : ℝ → ℝ;  L0 : 0 < L
  --> h : Cell c τ (√t) L v
  have := (F.1.2.2.2.2.2.1 c hc).1.trans ((h.k 0 0 (by simp)).low u)
  --> this : 0 ≤ L * (√t ^ 0 * KK 0 0 (√t ^ 2))
  simpa [ht, L0] using this⟩
lemma pairok : PairOK ZZ := by
  intro r hr y z y0 z0 y1 z1 s hs x
  --> r : ℝ;  hr : 0 ≤ r;  y z : ℝ;  y0 : 0 ≤ y;  z0 : 0 ≤ z;  y1 : y * (1 + ZZ.K 0 0 (r ^ 2)) ≤ 1
  --> z1 : z * (1 + ZZ.K 0 0 (r ^ 2)) ≤ 1;  s : ℕ;  hs : s < 2;  x : ℕ → ℝ
  --> ⊢ 0 ≤ ev2 6 y z fun p q => bil (2 * ZZ.nk + 3) x x (PM ZZ r s p q)
  obtain ⟨c, hc, τ, u, L, v, L0, L1, hv, h⟩ := cells F hr
  --> c : ℕ;  hc : c < NC + 1;  τ : ℝ;  u : τ ∈ Set.Icc 0 1;  L : ℝ;  v : ℝ → ℝ;  L0 : 0 < L
  --> L1 : c < NC → L = 1;  hv : v (r ^ 2) ≤ vv (r ^ 2);  h : Cell c τ r L v
  obtain ⟨l0, l1, H⟩ := F.1.2.2.2.2.2.1 c hc
  --> l0 : 0 ≤ tlo c;  l1 : 1 ≤ cm c * (1 + if c < NC then tlo c else 0)
  --> H : ∀ s < 2, 0 < n1 c s ∧ b1 c s 0 = 0 ∧ b1 c s (n1 c s) = cm c ∧ ∀ i < n1 c s, sid c s + i < NZ ∧ zz (sid c s + i) 0 = c ∧ zz (sid c s + i) 1 = s ∧ zz (sid c s + i) 2 = i
  obtain ⟨n0, B0, B1, H⟩ := H s hs
  --> n0 : 0 < n1 c s;  B0 : b1 c s 0 = 0;  B1 : b1 c s (n1 c s) = cm c
  --> H : ∀ i < n1 c s, sid c s + i < NZ ∧ zz (sid c s + i) 0 = c ∧ zz (sid c s + i) 1 = s ∧ zz (sid c s + i) 2 = i
  have le {y} (y0 : 0 ≤ y) (y1 : y * (1+KK 0 0 (r^2)) ≤ 1) : y ≤ cm c := by
    have : tlo c ≤ _ := (h.k 0 0 (by simp)).low u
    --> this : tlo c ≤ L * (r ^ 0 * KK 0 0 (r ^ 2))
    split_ifs at l1 with e
    --> e : c < NC;  l1 : 1 ≤ cm c * (1 + tlo c)
    · simp [L1 e] at this; /-> this : tlo c ≤ KK 0 0 (r ^ 2) -/ nlinarith only [this, l1, l0, y0, y1]
    --> e : ¬c < NC;  l1 : 1 ≤ cm c * (1 + 0)
    · nlinarith only [(kok F).p _ (sq_nonneg r), l1, y0, y1]
  have := fixE_le (n := nP) u (range 6 ×ˢ range 6) (fun p => y^p.1*z^p.2) (fun _ => by positivity) (fun p i _ j _ => h.pm s p.1 p.2 i j) x fun k hk => ?_
  --> this : 0 ≤ ∑ p ∈ range 6 ×ˢ range 6, y ^ p.1 * z ^ p.2 * bil nP x x fun i j => L * PM (have __src := ZZ; { nk := __src.nk, K := __src.K, U := __src.U, C := __src.C, v := v, β := __src.β }) r s p.1 p.2 i j
  · simp only [bil_mul, mul_left_comm _ L, ← mul_sum] at this
    --> this : 0 ≤ L * ∑ i ∈ range 6 ×ˢ range 6, y ^ i.1 * z ^ i.2 * bil nP x x (PM { nk := nk, K := KK, U := fun p q ty a b => UU (fid p q ty a b), C := cl, v := v, β := fun y => par 2 - 2 * par 3 * ll y } r s i.1 i.2)
    refine (nonneg_of_mul_nonneg_right this L0).trans ?_
    --> ⊢ ∑ i ∈ range 6 ×ˢ range 6, y ^ i.1 * z ^ i.2 * bil nP x x (PM { nk := nk, K := KK, U := fun p q ty a b => UU (fid p q ty a b), C := cl, v := v, β := fun y => par 2 - 2 * par 3 * ll y } r s i.1 i.2) ≤ …
    rw [sum_product, ev2]; gcongr
    --> y0 : 0 ≤ y✝;  y1 : y✝ * (1 + ZZ.K 0 0 (r ^ 2)) ≤ 1
    --> this : 0 ≤ L * ∑ i ∈ range 6 ×ˢ range 6, y✝ ^ i.1 * z ^ i.2 * bil nP x✝ x✝ …;  x : ℕ
    --> a✝¹ : x ∈ range 6;  y : ℕ;  a✝ : y ∈ range 6
    --> ⊢ bil nP x✝ x✝ (PM … r s (x, y).1 (x, y).2) ≤ bil (2 * ZZ.nk + 3) x✝ x✝ (PM ZZ r s x y)
    exact PM_mono ZZ hv ..
  --> k : ℕ;  hk : k < 5
  --> ⊢ 0 ≤ ∑ p ∈ range 6 ×ˢ range 6, y ^ p.1 * z ^ p.2 * bil nP x x (fixE nP (Numerics.PM c s p.1 p.2) k)
  simp only [sum_product, mul_assoc, ← mul_sum]
  --> ⊢ 0 ≤ ∑ x_1 ∈ range 6, y ^ x_1 * ∑ i ∈ range 6, z ^ i * bil nP x x (fixE nP (Numerics.PM c s x_1 i) k)
  refine berns (n := 5) (by simp) (b1 c s) n0 (B0.trans_le y0) ((le y0 y1).trans B1.ge) fun i hi k1 h1 => ?_
  --> i : ℕ;  hi : i < n1 c s;  k1 : ℕ;  h1 : k1 < 5 + 1
  --> ⊢ 0 ≤ ∑ p ∈ range (5 + 1), bw 5 (b1 c s i) (b1 c s (i + 1)) k1 p * ∑ i ∈ range 6, z ^ i * bil nP x x (fixE nP (Numerics.PM c s p i) k)
  obtain ⟨Z0, Z1, Z2, Z3⟩ := H i hi
  --> Z0 : sid c s + i < NZ;  Z1 : zz (sid c s + i) 0 = c;  Z2 : zz (sid c s + i) 1 = s
  --> Z3 : zz (sid c s + i) 2 = i
  obtain ⟨m0, C0, C1, G⟩ := F.1.2.2.2.2.2.2 _ Z0
  --> m0 : 0 < zz (sid c s + i) 3;  C0 : b2 (sid c s + i) 0 = 0
  --> C1 : b2 (sid c s + i) (zz (sid c s + i) 3) = cm (zz (sid c s + i) 0)
  --> G : ∀ y < zz (sid c s + i) 3, ∀ k < 5, ∀ k1 < 6, ∀ k2 < 6, Numerics.psd nP fun i_1 j => Numerics.CQ (sid c s + i) y k k1 k2 i_1 j
  simp only [mul_sum]; rw [sum_comm]; simp only [mul_left_comm _ (z^_), ← mul_sum]
  --> ⊢ 0 ≤ ∑ x_1 ∈ range 6, z ^ x_1 * ∑ i_1 ∈ range (5 + 1), bw 5 (b1 c s i) (b1 c s (i + 1)) k1 i_1 * bil nP x x (fixE nP (Numerics.PM c s i_1 x_1) k)
  refine berns (n := 5) (by simp) (b2 _) m0 (C0.trans_le z0) (by rw [C1, Z1]; exact le z0 z1) fun j hj k2 h2 => ?_
  --> j : ℕ;  hj : j < zz (sid c s + i) 3;  k2 : ℕ;  h2 : k2 < 5 + 1
  --> ⊢ 0 ≤ ∑ p ∈ range (5 + 1), bw 5 (b2 (sid c s + i) j) (b2 (sid c s + i) (j + 1)) k2 p * ∑ i_1 ∈ range (5 + 1), … * bil nP x x (fixE nP (Numerics.PM c s i_1 p) k)
  have := patch (Numerics.CP _ j k k1 k2) (G j hj k hk k1 h1 k2 h2) x
  --> this : 0 ≤ bil nP x x (Numerics.CP (sid c s + i) j k k1 k2)
  unfold Numerics.CP Numerics.ST Numerics.W1 at this
  --> this : 0 ≤ bil nP x x fun i_1 j_1 => ∑ q ∈ range 6, Numerics.W2 (sid c s + i) j k2 q * ∑ p ∈ range 6, Numerics.bw 5 (b1 (zz (sid c s + i) 0) (zz (sid c s + i) 1) (zz (sid c s + i) 2)) (b1 (zz (sid c s + i) 0) (zz (sid c s + i) 1) (zz (sid c s + i) 2 + 1)) k1 p * Numerics.PB (zz (sid c s + i) 0) (zz (sid c s + i) 1) k p q i_1 j_1
  simp only [bil_sum, bil_mul, Z1, Z2, Z3] at this
  --> this : 0 ≤ ∑ x_1 ∈ range 6, Numerics.W2 (sid c s + i) j k2 x_1 * ∑ x_2 ∈ range 6, Numerics.bw 5 (b1 c s i) (b1 c s (i + 1)) k1 x_2 * bil nP x x (Numerics.PB c s k x_2 x_1)
  exact this
lemma fourier (r) (hr : 0 ≤ r) (s) (hs : s < 2) : Psd nF fun i j => FM NG ex Numerics.CC r s (i/(nk+2)) (j/(nk+2)) (i%(nk+2)) (j%(nk+2)) := by
  obtain ⟨⟨-, -, -, c0, -, R1, -, t0, -, t1⟩, he, ht, -, H, -⟩ := F.1
  --> c0 : 0 < NQ;  R1 : 0 < par 1;  t0 : tb (NC + 1) = 0;  t1 : par 1 ^ 2 ≤ tb (NC + 1 + NQ)
  --> he : ∀ n < NG, 0 < ex n ∧ 8 ≤ ex n * par 0 ^ 2 ∧ (n = 0 ∨ 3 ≤ (fx n - fx 0) * par 1 ^ 2)
  --> ht : ∀ c < NC + 1 + NQ, 0 ≤ tb c
  --> H : ∀ c < NQ + 1, ∀ s < 2, ∀ k < 5, Numerics.psd nF fun i j => Numerics.FQ c s k i j
  suffices ∃ c < NQ+1, ∃ τ ∈ Set.Icc (0:ℝ) 1, ∃ L > 0, ∀ i j, TM 5 τ (L * ∑ m ∈ range 3, r^m * gs NG fx (FD s i j m) (r^2)) (Numerics.FM c s i j) ∨ ¬(i < nF ∧ j < nF) by
    --> this : ∃ c < NQ + 1, ∃ τ ∈ Set.Icc 0 1, ∃ L > 0, ∀ (i j : ℕ), TM 5 τ (L * ∑ m ∈ range 3, r ^ m * gs NG fx (FD s i j m) (r ^ 2)) (Numerics.FM c s i j) ∨ ¬(i < nF ∧ j < nF)
    obtain ⟨c, hc, τ, t, L, L0, h⟩ := this
    --> c : ℕ;  hc : c < NQ + 1;  τ : ℝ;  t : τ ∈ Set.Icc 0 1;  L : ℝ;  L0 : L > 0
    --> h : ∀ (i j : ℕ), TM 5 τ (L * ∑ m ∈ range 3, r ^ m * gs NG fx (FD s i j m) (r ^ 2)) (Numerics.FM c s i j) ∨ ¬(i < nF ∧ j < nF)
    intro x
    have := fixE_le (n := nF) t {()} (fun _ => 1) (by simp) (fun _ i hi j hj => (h i j).resolve_right (by omega)) x fun k hk => ?_
    --> this : 0 ≤ ∑ p ∈ {()}, 1 * bil nF x x fun i j => L * ∑ m ∈ range 3, r ^ m * gs NG fx (FD s i j m) (r ^ 2)
    · rw [sum_singleton, one_mul, bil_mul] at this; /-> this : 0 ≤ L * bil nF x x fun i j => ∑ m ∈ range 3, r ^ m * gs NG fx (FD s i j m) (r ^ 2) -/ exact nonneg_of_mul_nonneg_right this L0
    --> k : ℕ;  hk : k < 5  ⊢ 0 ≤ ∑ p ∈ {()}, 1 * bil nF x x (fixE nF (Numerics.FM c s) k)
    · rw [sum_singleton, one_mul]; /-> ⊢ 0 ≤ bil nF x x (fixE nF (Numerics.FM c s) k) -/ exact patch (Numerics.FB c s k) (H c hc s hs k hk) x
  unfold Numerics.FM
  rcases le_total r (par 1) with h | h
  --> h : r ≤ par 1  ⊢ (long)
  · obtain ⟨c, hc, w, τ, t, e⟩ := cover (fun c => tb (NC+1+c)) NQ c0 (t0.trans_le (sq_nonneg r)) (le_trans (by gcongr) t1)
    --> c : ℕ;  hc : c < NQ;  w : 0 ≤ tb (NC + 1 + (c + 1)) - tb (NC + 1 + c);  τ : ℝ;  t : τ ∈ Set.Icc 0 1
    --> e : r ^ 2 = tb (NC + 1 + c) + (tb (NC + 1 + (c + 1)) - tb (NC + 1 + c)) * τ  ⊢ (long)
    have I : In (NC+1+c) τ r := ⟨t, w, ht _ (by omega), e, hr⟩
    refine ⟨c, by omega, τ, t, 1, one_pos, fun i j => .inl ?_⟩
    --> i j : ℕ  ⊢ (long)
    simp only [if_pos hc, one_mul]
    --> ⊢ TM 5 τ (∑ m ∈ range 3, …) fun k => ∑ m ∈ range 3, if k < 5 then ∑ u ∈ range (k + 1), Numerics.RP (NC + 1 + c) m u * Numerics.FT c s i j m (k - u) else ∑ u ∈ range 6, |Numerics.RP (NC + 1 + c) m u| * ∑ v ∈ range (u + 1), |Numerics.FT c s i j m (5 - v)|
    refine .sum fun m _ => (I.rp m).mul t (b := Numerics.FT c s i j m) ?_
    --> m : ℕ;  x✝ : m ∈ range 3  ⊢ TM 5 τ (gs NG fx (FD s i j m) (r ^ 2)) (Numerics.FT c s i j m)
    unfold Numerics.FT
    --> ⊢ TM 5 τ (gs NG fx (FD s i j m) (r ^ 2)) fun k => if Numerics.FZ s i j m = 0 then 0 else if k < 5 then Numerics.FL c s i j m k else Numerics.FL c s i j m 24 + ∑ u ∈ range 19, |Numerics.FL c s i j m (5 + u)|
    split_ifs with z
    --> z : Numerics.FZ s i j m = 0  ⊢ TM 5 τ (gs NG fx (FD s i j m) (r ^ 2)) fun k => 0
    · refine TM.zero.eq (sum_eq_zero fun n hn => ?_)
      --> n : ℕ;  hn : n ∈ range NG  ⊢ FD s i j m n * Real.exp (-fx n * r ^ 2) = 0
      simpa using (sum_eq_zero_iff_of_nonneg fun _ _ => abs_nonneg _).1 z n hn
    --> z : ¬Numerics.FZ s i j m = 0  ⊢ TM 5 τ (gs NG fx (FD s i j m) (r ^ 2)) fun k => …
    · exact (I.gs (e := fx) (fun n hn => by have := (he n hn).1; unfold Numerics.fx; positivity) _).trunc t
  --> h : par 1 ≤ r  ⊢ (long)
  refine ⟨NQ, by omega, 0, by simp, _, Real.exp_pos (fx 0*r^2), fun i j => or_not_of_imp fun ij => ?_⟩
  --> i j : ℕ;  ij : i < nF ∧ j < nF  ⊢ (long)
  simp only [lt_irrefl, if_false, gs, mul_sum]
  --> ⊢ TM 5 0 (∑ x ∈ range 3, ∑ i_1 ∈ range NG, Real.exp (fx 0 * r ^ 2) * (r ^ x * (FD s i j x i_1 * Real.exp (-fx i_1 * r ^ 2)))) fun k => ∑ m ∈ range 3, ∑ n ∈ range NG, Numerics.sg 5 k (FD s i j m n) * if n = 0 then Numerics.cst 1 0 k else Numerics.cst 0 (par 1 ^ m * Real.exp (-(fx n - fx 0) * par 1 ^ 2)) k
  refine .sum fun m hm => .sum fun n hn => .eq (x := FD s i j m n * (r^m * Real.exp (-(fx n - fx 0)*r^2))) ?_ (by
    --> m : ℕ;  hm : m ∈ range 3;  n : ℕ;  hn : n ∈ range NG
    --> ⊢ Real.exp (fx 0 * r ^ 2) * (r ^ m * (FD s i j m n * Real.exp (-fx n * r ^ 2))) = FD s i j m n * (r ^ m * Real.exp (-(fx n - fx 0) * r ^ 2))
    rw [show -(fx n - fx 0)*r^2 = fx 0*r^2 + -fx n*r^2 by ring, Real.exp_add]; /-> ⊢ … = FD s i j m n * (r ^ m * (Real.exp (fx 0 * r ^ 2) * Real.exp (-fx n * r ^ 2))) -/ ring)
  --> m : ℕ;  hm : m ∈ range 3;  n : ℕ;  hn : n ∈ range NG
  --> ⊢ TM 5 0 (FD s i j m n * (r ^ m * Real.exp (-(fx n - fx 0) * r ^ 2))) fun k => …
  rw [mem_range] at hm hn
  --> hm : m < 3;  hn : n < NG
  split_ifs with e
  --> e : n = 0  ⊢ TM 5 0 … fun k => Numerics.sg 5 k (FD s i j m n) * Numerics.cst 1 0 k
  · refine ((TM.const (x := 1) (y := 1) (e := 0) (by simp)).smul _).eq ?_
    --> ⊢ FD s i j m n * (r ^ m * Real.exp (-(fx n - fx 0) * r ^ 2)) = FD s i j m n * 1
    rcases m with _ | m
    --> hm : 0 < 3  ⊢ FD s i j 0 n * (r ^ 0 * Real.exp (-(fx n - fx 0) * r ^ 2)) = FD s i j 0 n * 1
    · simp [e]
    --> hm : m + 1 < 3
    --> ⊢ FD s i j (m + 1) n * (r ^ (m + 1) * Real.exp (-(fx n - fx 0) * r ^ 2)) = FD s i j (m + 1) n * 1
    · simp [e, F.2.2.1 s hs i ij.1 j ij.2 m (by omega)]
  --> e : ¬n = 0  ⊢ TM 5 0 … fun k => Numerics.sg 5 k (FD s i j m n) * …
  refine (TM.const (y := 0) ?_).smul _
  --> ⊢ |r ^ m * Real.exp (-(fx n - fx 0) * r ^ 2) - 0| ≤ par 1 ^ m * Real.exp (-(fx n - fx 0) * par 1 ^ 2)
  rw [sub_zero, abs_of_nonneg (by positivity)]
  --> ⊢ r ^ m * Real.exp (-(fx n - fx 0) * r ^ 2) ≤ par 1 ^ m * Real.exp (-(fx n - fx 0) * par 1 ^ 2)
  exact tail1 m R1 h (le_trans (by exact_mod_cast hm.le) ((he n hn).2.2.resolve_left e))
lemma oneok (y) (y0 : 0 ≤ y) (y1 : y ≤ 1) : Psd (nk+2) (oq (ob0 ZZ y) (ob1 ZZ y)) := by
  intro x
  have := berns (n := 6) (m := 4096) (x := y) (a := fun p => bil (nk+2) x x (Numerics.OB p)) (by simp) (fun i => i/4096) (by simp) (by simpa) (by simpa) fun i hi k hk => by
    --> i : ℕ;  hi : i < 4096;  k : ℕ;  hk : k < 6 + 1
    --> ⊢ 0 ≤ ∑ p ∈ range (6 + 1), bw 6 (↑i / 4096) (↑(i + 1) / 4096) k p * bil (nk + 2) x x (Numerics.OB p)
    simp only [← bil_mul, ← bil_sum]; /-> ⊢ 0 ≤ bil (nk + 2) x x fun a b => ∑ p ∈ range (6 + 1), … * Numerics.OB p a b -/ exact F.1.2.2.2.1 i hi k hk x
  --> this : 0 ≤ ∑ p ∈ range (6 + 1), y ^ p * bil (nk + 2) x x (Numerics.OB p)
  simp only [← bil_mul, ← bil_sum] at this
  --> this : 0 ≤ bil (nk + 2) x x fun a b => ∑ p ∈ range (6 + 1), y ^ p * Numerics.OB p a b
  refine this.trans_eq (congrArg (bil _ x x) (funext₂ fun a b => ?_))
  --> a b : ℕ  ⊢ ∑ p ∈ range (6 + 1), y ^ p * Numerics.OB p a b = oq (ob0 ZZ y) (ob1 ZZ y) a b
  unfold oq Numerics.OB ob1
  by_cases ha : a = 0 <;> by_cases hb : b = 0 <;> simp [ha, hb, sum_range_succ, Numerics.dc, Numerics.U0, ob0, ev2, ll, UU, gs, -mul_ite] <;> ring
lemma pdok {N} (x : Conf N) (z : Fin N → ℝ) (f : ℝ) (V : Fin N → ℕ → Fin 2 → ℝ) :
    (∑ i, ∑ j, ll (z i) * ll (z j) * (ex 1/Real.pi * Real.exp (-ex 1 * tt x i j))) * f^2 ≤ ∑ i, ∑ j, PD ZZ (tt x i j) (z i) (z j) f (dx x i j) (V i) (V j) := by
  refine sub_nonneg.1 ((pd_pos (A := 4) (nv := nk+1) (fun n hn => (F.1.2.1 n hn).1) (fourier F) x z f V).trans_eq ?_)
  --> ⊢ ∑ i, ∑ j, ∑ p ∈ range 4, ∑ q ∈ range 4, z i ^ p * z j ^ q * ∑ n ∈ range NG, Real.exp (-ex n * tt x i j) * pdk (nk + 1) (Numerics.CC n p q) f (dx x i j) (V i) (V j) = … - (∑ i, ∑ j, ll (z i) * ll (z j) * (ex 1 / Real.pi * Real.exp (-ex 1 * tt x i j))) * f ^ 2
  simp only [ll, sum_mul_sum]
  --> ⊢ … = … - (∑ x_1, ∑ x_2, (∑ i ∈ range 4, ∑ j ∈ range 4, z x_1 ^ i * ell i * (z x_2 ^ j * ell j)) * (ex 1 / Real.pi * Real.exp (-ex 1 * tt x x_1 x_2))) * f ^ 2
  simp only [PD, ev2, sum_mul, ← sum_sub_distrib]
  --> ⊢ … = ∑ x_1, ∑ x_2, ∑ x_3 ∈ range 4, ∑ x_4 ∈ range 4, (z x_1 ^ x_3 * z x_2 ^ x_4 * pdk (nk + 1) (fun ty a b => UU (fid x_3 x_4 ty a b) 0 (tt x x_1 x_2)) f (dx x x_1 x_2) (V x_1) (V x_2) - z x_1 ^ x_3 * ell x_3 * (z x_2 ^ x_4 * ell x_4) * … * f ^ 2)
  iterate 4 refine sum_congr rfl fun _ _ => ?_
  --> x✝⁷ : Fin N;  x✝⁶ : x✝⁷ ∈ univ;  x✝⁵ : Fin N;  x✝⁴ : x✝⁵ ∈ univ;  x✝² : x✝³ ∈ range 4
  --> x✝ : x✝¹ ∈ range 4
  --> ⊢ z x✝⁷ ^ x✝³ * z x✝⁵ ^ x✝¹ * ∑ n ∈ range NG, Real.exp (-ex n * tt x x✝⁷ x✝⁵) * pdk (nk + 1) (Numerics.CC n x✝³ x✝¹) f (dx x x✝⁷ x✝⁵) (V x✝⁷) (V x✝⁵) = z x✝⁷ ^ x✝³ * z x✝⁵ ^ x✝¹ * pdk (nk + 1) (fun ty a b => UU (fid x✝³ x✝¹ ty a b) 0 (tt x x✝⁷ x✝⁵)) f (dx x x✝⁷ x✝⁵) (V x✝⁷) (V x✝⁵) - z x✝⁷ ^ x✝³ * ell x✝³ * (z x✝⁵ ^ x✝¹ * ell x✝¹) * (ex 1 / Real.pi * Real.exp (-ex 1 * tt x x✝⁷ x✝⁵)) * f ^ 2
  have e (n p q x V W) : pdk (nk+1) (Numerics.CC n p q) f x V W = pdk (nk+1) (fun ty a b => cf (fid p q ty a b) 0 n) f x V W - if n = 1 then ell p * ell q * (ex 1/Real.pi) * f^2 else 0 := by
    simp [pdk, Numerics.CC]; split_ifs <;> ring
  have e2 (g : ℕ → ℕ → ℕ → ℕ) (t x V W) : pdk (nk+1) (fun ty a b => UU (g ty a b) 0 t) f x V W = ∑ n ∈ range NG, Real.exp (-ex n*t) * pdk (nk+1) (fun ty a b => cf (g ty a b) 0 n) f x V W := by
    simp only [pdk, UU, gs, mul_add, mul_sum, sum_mul, sum_add_distrib, sum_comm (s := range NG) (t := range (nk+1)), mul_assoc, mul_left_comm (Real.exp _) (cf _ _ _)]
  simp only [e, e2, mul_sub, sum_sub_distrib, mul_ite, mul_zero, sum_ite_eq', mem_range, if_pos F.1.1.2.1]
  ring
end
lemma norm2 (v : Space) : ‖v‖^2 = v 0^2 + v 1^2 := by simp [EuclideanSpace.norm_sq_eq]
lemma vv_le {N} (x : Conf N) (i j) (h : x i ≠ x j) : vv (tt x i j) + vv (tt x j i) ≤ 10000 * pair ‖x i - x j‖ := by
  have p : 0 < ‖x i - x j‖ := by simpa [sub_eq_zero]
  have e : tt x i j = (‖x i - x j‖/100)^2 := by rw [div_pow, norm2]; simp [tt, dot, dx]; /-> ⊢ ((x i).ofLp 0 - (x j).ofLp 0) / 100 * (((x i).ofLp 0 - (x j).ofLp 0) / 100) + ((x i).ofLp 1 - (x j).ofLp 1) / 100 * (((x i).ofLp 1 - (x j).ofLp 1) / 100) = (((x i).ofLp 0 - (x j).ofLp 0) ^ 2 + ((x i).ofLp 1 - (x j).ofLp 1) ^ 2) / 100 ^ 2 -/ ring
  rw [tts x i j, vv_eq (tt0 ..), e, pair]
  --> ⊢ 50 / √(1e-6 + (‖x i - x j‖ / 100) ^ 2) - 50 / √(1 + (‖x i - x j‖ / 100) ^ 2) + (50 / √(1e-6 + (‖x i - x j‖ / 100) ^ 2) - 50 / √(1 + (‖x i - x j‖ / 100) ^ 2)) ≤ 10000 * (1 / ‖x i - x j‖ - 1 / √(‖x i - x j‖ ^ 2 + 100 ^ 2))
  generalize ‖x i - x j‖ = r at *
  --> r : ℝ;  p : 0 < r;  e : tt x i j = (r / 100) ^ 2
  --> ⊢ 50 / √(1e-6 + (r / 100) ^ 2) - 50 / √(1 + (r / 100) ^ 2) + (50 / √(1e-6 + (r / 100) ^ 2) - 50 / √(1 + (r / 100) ^ 2)) ≤ 10000 * (1 / r - 1 / √(r ^ 2 + 100 ^ 2))
  rw [show r^2+100^2 = 100^2*(1+(r/100)^2) by ring, Real.sqrt_mul (by simp), Real.sqrt_sq (by simp)]
  --> ⊢ … ≤ 10000 * (1 / r - 1 / (100 * √(1 + (r / 100) ^ 2)))
  grw [← show r/100 ≤ √(1e-6+(r/100)^2) from Real.le_sqrt_of_sq_le (by norm_num)]
  --> ⊢ 50 / (r / 100) - 50 / √(1 + (r / 100) ^ 2) + (50 / (r / 100) - 50 / √(1 + (r / 100) ^ 2)) ≤ …
  exact le_of_eq (by field_simp; /-> ⊢ 50 * 100 * (100 * √((100 ^ 2 + r ^ 2) / 100 ^ 2) - r) * (1 + 1) = (100 * √((100 ^ 2 + r ^ 2) / 100 ^ 2) - r) * 10000 -/ ring)
lemma ae_ne {N} : ∀ᵐ x : Conf N, ∀ i j, i ≠ j → x i ≠ x j := by
  simp only [ae_all_iff]
  --> ⊢ ∀ (i i_1 : Fin N), i ≠ i_1 → ∀ᵐ (a : Conf N), a i ≠ a i_1
  intro i j h
  --> i j : Fin N;  h : i ≠ j  ⊢ ∀ᵐ (a : Conf N), a i ≠ a j
  have := Measure.addHaar_submodule (volume : Measure (Conf N)) (LinearMap.eqLocus (LinearMap.proj i : Conf N →ₗ[ℝ] Space) (LinearMap.proj j)) fun e => by
    --> e : (LinearMap.proj i).eqLocus (LinearMap.proj j) = ⊤  ⊢ False
    have : ee i 0 i = ee i 0 j := Submodule.eq_top_iff'.1 e (ee i 0)
    simpa [ee_apply, h.symm] using congrArg (· 0) this
  --> this : volume ↑((LinearMap.proj i).eqLocus (LinearMap.proj j)) = 0
  simp only [ae_iff, not_not]; /-> ⊢ volume {a | a i = a j} = 0 -/ exact this
lemma pair_int {N} {i j : Fin N} (h : j ≠ i) {f : Conf N → ℝ} (c : Continuous f) (s : HasCompactSupport f) : Integrable fun x => pair ‖x i - x j‖ * f x := by
  simp only [pair, sub_mul]
  --> ⊢ Integrable (fun x => 1 / ‖x i - x j‖ * f x - 1 / √(‖x i - x j‖ ^ 2 + 100 ^ 2) * f x) volume
  refine .sub ?_ (Continuous.integrable_of_hasCompactSupport (.mul (.div (by fun_prop) (by fun_prop) fun _ => by positivity) c) s.mul_left)
  --> ⊢ Integrable (fun x => 1 / ‖x i - x j‖ * f x) volume
  obtain ⟨B, hB⟩ := c.bounded_above_of_compact_support s
  --> B : ℝ;  hB : ∀ (x : Conf N), ‖f x‖ ≤ B
  obtain ⟨R, R0, hR⟩ := s.exists_pos_le_norm
  --> R : ℝ;  R0 : 0 < R;  hR : ∀ (x : Conf N), R ≤ ‖x‖ → f x = 0
  let T : Conf N ≃ₗ[ℝ] Conf N := ⟨⟨⟨fun x k => if k = i then x k - x j else x k, fun x y => by funext k; simp only [Pi.add_apply]; /-> x y : Conf N;  k : Fin N  ⊢ (if k = i then x k + y k - (x j + y j) else x k + y k) = (if k = i then x k - x j else x k) + if k = i then y k - y j else y k -/ split_ifs <;> abel⟩,
    fun c x => by funext k; simp [smul_sub]⟩, fun x k => if k = i then x k + x j else x k, fun x => by funext k; simp +contextual [h], fun x => by funext k; /-> x : Conf N;  k : Fin N  ⊢ { toFun := fun x k => if k = i then x k - x j else x k, map_add' := ⋯, map_smul' := ⋯ }.toFun ((fun x k => if k = i then x k + x j else x k) x) k = x k -/ simp +contextual [h]⟩
  let g (k : Fin N) := (Metric.ball (0:Space) (2*R)).indicator fun y => if k = i then 1/‖y‖ else 1
  have I : Integrable fun x : Conf N => ∏ k, g k (x k) := Integrable.fintype_prod fun k => by
    --> k : Fin N  ⊢ Integrable (g k) volume
    rw [integrable_indicator_iff measurableSet_ball]
    --> ⊢ IntegrableOn (fun y => if k = i then 1 / ‖y‖ else 1) (Metric.ball 0 (2 * R)) volume
    split_ifs
    --> h✝ : k = i  ⊢ IntegrableOn (fun y => 1 / ‖y‖) (Metric.ball 0 (2 * R)) volume
    · exact integrableOn_ball_of_norm_le_rpow (C := 1) (α := 1) (by simp) (by simp) (.of_forall fun y => by simp [Real.rpow_neg_one]) (Measurable.aestronglyMeasurable (by fun_prop))
    --> h✝ : ¬k = i  ⊢ IntegrableOn (fun y => 1) (Metric.ball 0 (2 * R)) volume
    · exact integrableOn_const measure_ball_lt_top.ne
  have J : Integrable fun x => ∏ k, g k (T x k) := by
    refine Integrable.comp_measurable (g := fun x : Conf N => ∏ k, g k (x k)) ?_ T.toLinearMap.continuous_of_finiteDimensional.measurable
    --> ⊢ Integrable (fun x => ∏ k, g k (x k)) (Measure.map (⇑T) volume)
    erw [Measure.map_linearMap_addHaar_eq_smul_addHaar _ T.isUnit_det'.ne_zero]
    --> ⊢ Integrable (fun x => ∏ k, g k (x k)) (ENNReal.ofReal |(LinearMap.det ↑T)⁻¹| • volume)
    exact I.smul_measure ENNReal.ofReal_ne_top
  refine (J.mul_const B).mono' (Measurable.aestronglyMeasurable (by fun_prop)) (.of_forall fun x => ?_)
  --> x : Conf N  ⊢ ‖1 / ‖x i - x j‖ * f x‖ ≤ (∏ k, g k (T x k)) * B
  rcases le_or_gt R ‖x‖ with l | l
  --> l : R ≤ ‖x‖
  · rw [hR x l, mul_zero, norm_zero]
    --> ⊢ 0 ≤ (∏ k, g k (T x k)) * B
    exact mul_nonneg (prod_nonneg fun k _ => Set.indicator_nonneg (fun _ _ => by positivity) _) ((norm_nonneg _).trans (hB x))
  --> l : ‖x‖ < R
  have e (k) : g k (T x k) = if k = i then 1/‖T x k‖ else 1 := Set.indicator_of_mem (by
    --> k : Fin N  ⊢ T x k ∈ Metric.ball 0 (2 * R)
    simp [T]; split_ifs <;> linarith [norm_sub_le (x k) (x j), norm_le_pi_norm x k, norm_le_pi_norm x j]) _
  grw [norm_mul, hB]; simp only [e]; /-> ⊢ ‖1 / ‖x i - x j‖‖ * B ≤ (∏ x_1, if x_1 = i then 1 / ‖T x x_1‖ else 1) * B -/ simp [T]
lemma kin_int {N} {ψ : Conf N → ℝ} (h : ContDiff ℝ 1 ψ) (s : HasCompactSupport ψ) (e) : Integrable fun x => fderiv ℝ ψ x e ^ 2 := by
  have := (h.continuous_fderiv (by simp)).clm_apply (continuous_const (y := e))
  --> this : Continuous fun x => (fderiv ℝ ψ x) e
  simp only [sq]; /-> ⊢ Integrable (fun x => (fderiv ℝ ψ x) e * (fderiv ℝ ψ x) e) volume -/ exact (this.mul this).integrable_of_hasCompactSupport (s.fderiv_apply ℝ e).mul_left
lemma lower1 (F : Facts) {δ : ℝ} (hδ : 0 < δ) : ∃ R, ∀ N up ψ (S : Space), (∀ k, 0 ≤ S k) → IsState N up ψ → Function.support ψ ⊆ box N S →
    N * (par 2 - δ) - par 3^2 * ((S 0/100+2*R) * (S 1/100+2*R)) ≤ 10000 * energy potential ψ := by
  obtain ⟨d, d0, d1⟩ := exists_pos_mul_lt hδ (2 * |2*par 3| * ∑ p ∈ range 4, |ell p|)
  --> d : ℝ;  d0 : 0 < d;  d1 : (2 * |2 * par 3| * ∑ p ∈ range 4, |ell p|) * d < δ
  obtain ⟨R, hR⟩ := backg (F.1.2.1 1 F.1.1.2.1).1 d0
  --> R : ℝ
  --> hR : ∀ (N : ℕ) (x : Conf N) (S : Space), (∀ (k : Fin 2), 0 ≤ S.ofLp k) → x ∈ _root_.box N S → ∀ (l : Fin N → ℝ) (σ : ℝ), ∑ i, (2 * σ * l i - 2 * d * |2 * σ * l i|) - σ ^ 2 * ((S.ofLp 0 / 100 + 2 * R) * (S.ofLp 1 / 100 + 2 * R)) ≤ ∑ i, ∑ j, l i * l j * (ex 1 / Real.pi * Real.exp (-ex 1 * tt x i j))
  refine ⟨R, fun N up ψ S hS ⟨c, s, _, n⟩ hb => ?_⟩
  --> N up : ℕ;  ψ : (Fin N → Space) → ℝ;  S : Space;  hS : ∀ (k : Fin 2), 0 ≤ S.ofLp k
  --> x✝ : IsState N up ψ;  hb : Function.support ψ ⊆ _root_.box N S;  c : ContDiff ℝ (↑⊤) ψ
  --> s : HasCompactSupport ψ
  --> left✝ : ∀ (i j : Fin N), i ≠ j → (↑i < up ↔ ↑j < up) → ∀ (x : Fin N → Space), ψ (x ∘ ⇑(Equiv.swap i j)) = -ψ x
  --> n : ∫ (x : Fin N → Space), ψ x ^ 2 = 1
  have c1 : ContDiff ℝ 1 ψ := c.of_le (by simp)
  have I1 : HasI (fun x => ψ x^2) 1 := ⟨integrable_of_integral_eq_one n, n⟩
  have I2 : HasI (fun x => ∑ i, ∑ j ∈ univ.erase i, IB ZZ (tt x i j) (chi KK x i) (chi KK x j) (ψ x) (dx x i j) (VV KK ψ x i) (VV KK ψ x j)) 0 := by
    unfold IB ev2
    --> ⊢ HasI (fun x => ∑ i, ∑ j ∈ univ.erase i, ∑ p ∈ range 4, ∑ q ∈ range 4, chi KK x i ^ p * chi KK x j ^ q * (fun p q => ib ZZ.nk ZZ.K (ZZ.U p q) p q (tt x i j) (chi KK x j) (ψ x) (dx x i j) (VV KK ψ x i) (VV KK ψ x j)) p q) 0
    refine .sum0 fun i _ => .sum0 fun j hj => .sum0 fun p _ => .sum0 fun q _ => ?_
    --> i : Fin N;  x✝² : i ∈ univ;  j : Fin N;  hj : j ∈ univ.erase i;  p : ℕ;  x✝¹ : p ∈ range 4;  q : ℕ
    --> x✝ : q ∈ range 4  ⊢ HasI (fun x => …) 0
    exact ((ibp0 (kok F) c1 s (ne_of_mem_erase hj) p q (radU (fid p q 4 0 0))).add (.sum0 fun b (_ : b ∈ range nk) => ibp1 (kok F) c1 s (ne_of_mem_erase hj) p q b (radU (fid p q 5 0 b)) (radU (fid p q 6 0 b)))).congr
      (fun x => by simp only [ib, mul_add, mul_sum]) (by simp)
  have I3 : HasI (fun x => ∑ i, ∑ k, fderiv ℝ ψ x (ee i k)^2) _ := ⟨integrable_finset_sum _ fun _ _ => integrable_finset_sum _ fun _ _ => kin_int c1 s _, rfl⟩
  --> I3 : HasI (fun x => ∑ i, ∑ k, (fderiv ℝ ψ x) (ee i k) ^ 2) (∫ (x : Fin N → Space), (fun x => ∑ i, ∑ k, (fderiv ℝ ψ x) (ee i k) ^ 2) x)
  have I4 : HasI (fun x => potential x * ψ x^2) _ := ⟨by
    --> ⊢ Integrable (fun x => potential x * ψ x ^ 2) volume
    simp only [potential, sum_mul, sq]
    --> ⊢ Integrable (fun x => ∑ x_1, ∑ i < x_1, pair ‖x x_1 - x i‖ * (ψ x * ψ x)) volume
    exact integrable_finset_sum _ fun _ _ => integrable_finset_sum _ fun _ h => pair_int (mem_Iio.1 h).ne (c.continuous.mul c.continuous) s.mul_left, rfl⟩
  --> I4 : HasI (fun x => potential x * ψ x ^ 2) (∫ (x : Fin N → Space), (fun x => potential x * ψ x ^ 2) x)
  set E := N * (par 2 - δ) - par 3^2 * ((S 0/100+2*R) * (S 1/100+2*R))
  --> ⊢ E ≤ 10000 * energy potential ψ
  have := ((I1.mul E).add I2).le ((I3.mul 5000).add (I4.mul 10000)) (ae_ne.mono fun x hx => ?_)
  --> this : E * 1 + 0 ≤ (5000 * ∫ (x : Fin N → Space), (fun x => ∑ i, ∑ k, (fderiv ℝ ψ x) (ee i k) ^ 2) x) + 10000 * ∫ (x : Fin N → Space), (fun x => potential x * ψ x ^ 2) x
  · unfold energy kinetic; unfold ee at this; /-> this : E * 1 + 0 ≤ (5000 * ∫ (x : Fin N → Space), (fun x => ∑ i, ∑ k, (fderiv ℝ ψ x) (Pi.single i (EuclideanSpace.single k 1)) ^ 2) x) + …  ⊢ E ≤ 10000 * ((1 / 2 * ∫ (x : Fin N → Space), ∑ i, ∑ k, (fderiv ℝ ψ x) (Pi.single i (EuclideanSpace.single k 1)) ^ 2) + ∫ (x : Fin N → Space), potential x * ψ x ^ 2) -/ linarith only [this]
  --> x : Conf N;  hx : ∀ (i j : Fin N), i ≠ j → x i ≠ x j
  --> ⊢ (fun x => E * ψ x ^ 2 + ∑ i, ∑ j ∈ univ.erase i, IB ZZ (tt x i j) (chi KK x i) (chi KK x j) (ψ x) (dx x i j) (VV KK ψ x i) (VV KK ψ x j)) x ≤ (fun x => 5000 * ∑ i, ∑ k, (fderiv ℝ ψ x) (ee i k) ^ 2 + 10000 * (potential x * ψ x ^ 2)) x
  have p1 := pointwise ZZ F.1.1.1 (pairok F) (kok F) (oneok F) ψ x
  --> p1 : ∑ i, ZZ.β (chi ZZ.K x i) * ψ x ^ 2 + ∑ i, ∑ j, PD ZZ (tt x i j) (chi ZZ.K x i) (chi ZZ.K x j) (ψ x) (dx x i j) (VV ZZ.K ψ x i) (VV ZZ.K ψ x j) + ∑ i, ∑ j ∈ univ.erase i, IB ZZ (tt x i j) (chi ZZ.K x i) (chi ZZ.K x j) (ψ x) (dx x i j) (VV ZZ.K ψ x i) (VV ZZ.K ψ x j) ≤ ∑ i, dot (VV ZZ.K ψ x i 0) (VV ZZ.K ψ x i 0) / 2 + ∑ i, ∑ j ∈ univ.erase i, ZZ.v (tt x i j) * ψ x ^ 2
  have p2 := pdok F x (chi KK x) (ψ x) (VV KK ψ x)
  --> p2 : (∑ i, ∑ j, ll (chi KK x i) * ll (chi KK x j) * (ex 1 / Real.pi * Real.exp (-ex 1 * tt x i j))) * ψ x ^ 2 ≤ ∑ i, ∑ j, PD ZZ (tt x i j) (chi KK x i) (chi KK x j) (ψ x) (dx x i j) (VV KK ψ x i) (VV KK ψ x j)
  have p3 : ∑ i, ∑ j ∈ univ.erase i, vv (tt x i j) ≤ 10000 * potential x := by
    simp only [offd, potential, mul_sum]
    --> ⊢ ∑ i, ∑ j < i, (vv (tt x i j) + vv (tt x j i)) ≤ ∑ x_1, ∑ i < x_1, 10000 * pair ‖x x_1 - x i‖
    exact sum_le_sum fun _ _ => sum_le_sum fun _ h => vv_le _ _ _ (hx _ _ (mem_Iio.1 h).ne')
  have p4 : ∑ i, dot (VV KK ψ x i 0) (VV KK ψ x i 0)/2 = 5000 * ∑ i, ∑ k, fderiv ℝ ψ x (ee i k)^2 := by
    rw [mul_sum]; /-> ⊢ ∑ i, dot (VV KK ψ x i 0) (VV KK ψ x i 0) / 2 = ∑ i, 5000 * ∑ k, (fderiv ℝ ψ x) (ee i k) ^ 2 -/ exact sum_congr rfl fun _ _ => by simp [dot, VV]; /-> x✝¹ : Fin N;  x✝ : x✝¹ ∈ univ  ⊢ (100 * (fderiv ℝ ψ x) (ee x✝¹ 0) * (100 * (fderiv ℝ ψ x) (ee x✝¹ 0)) + 100 * (fderiv ℝ ψ x) (ee x✝¹ 1) * (100 * (fderiv ℝ ψ x) (ee x✝¹ 1))) / 2 = 5000 * ((fderiv ℝ ψ x) (ee x✝¹ 0) ^ 2 + (fderiv ℝ ψ x) (ee x✝¹ 1) ^ 2) -/ ring
  have p5 : E * ψ x^2 ≤ (∑ i, (par 2 - 2*par 3*ll (chi KK x i)) + ∑ i, ∑ j, ll (chi KK x i) * ll (chi KK x j) * (ex 1/Real.pi * Real.exp (-ex 1 * tt x i j))) * ψ x^2 := by
    by_cases z : ψ x = 0
    --> z : ψ x = 0
    · simp [z]
    --> z : ¬ψ x = 0
    grw [← hR N x S hS (hb z) (fun i => ll (chi KK x i)) (par 3), ← add_sub_assoc, ← sum_add_distrib]
    --> ⊢ E * ψ x ^ 2 ≤ (∑ x_1, (par 2 - 2 * par 3 * ll (chi KK x x_1) + (2 * par 3 * ll (chi KK x x_1) - 2 * d * |2 * par 3 * ll (chi KK x x_1)|)) - par 3 ^ 2 * ((S.ofLp 0 / 100 + 2 * R) * (S.ofLp 1 / 100 + 2 * R))) * ψ x ^ 2
    unfold E; gcongr
    --> ⊢ ↑N * (par 2 - δ) ≤ …
    refine le_trans (by simp [mul_sub]) (sum_le_sum (f := fun _ => par 2 - δ) fun i _ => ?_)
    --> i : Fin N;  x✝ : i ∈ univ
    --> ⊢ par 2 - δ ≤ par 2 - 2 * par 3 * ll (chi KK x i) + (2 * par 3 * ll (chi KK x i) - 2 * d * |2 * par 3 * ll (chi KK x i)|)
    have : |ll (chi KK x i)| ≤ _ := abs_sum_le fun p _ => pabs ⟨(inv_pos.2 ((kok F).pos x i)).le, inv_le_one_of_one_le₀ (le_add_of_nonneg_right (sum_nonneg fun _ _ => (kok F).p _ (tt0 ..)))⟩ _ _
    --> this : |ll (chi KK x i)| ≤ ∑ i ∈ range 4, |ell i|
    rw [abs_mul]; /-> ⊢ par 2 - δ ≤ par 2 - 2 * par 3 * ll (chi KK x i) + (2 * par 3 * ll (chi KK x i) - 2 * d * (|2 * par 3| * |ll (chi KK x i)|)) -/ linear_combination d1 + 2*d* |2*par 3| *this
  simp only [← sum_mul] at p1
  linear_combination p1 + p2 + ψ x^2*p3 + p4 + p5
theorem lower (F : Facts) {b : ℝ} (h : 10000*b < par 2 - par 3^2 * (0.45125*√3)) : Claim b := by
  obtain ⟨δ, hδ, e⟩ : ∃ δ > 0, par 2 = 10000*b + par 3^2 * (0.45125*√3) + 2*δ := ⟨_, half_pos (sub_pos.2 h), by ring⟩
  obtain ⟨R, hR⟩ := lower1 F hδ
  --> R : ℝ
  --> hR : ∀ (N up : ℕ) (ψ : (Fin N → Space) → ℝ) (S : Space), (∀ (k : Fin 2), 0 ≤ S.ofLp k) → IsState N up ψ → Function.support ψ ⊆ _root_.box N S → ↑N * (par 2 - δ) - par 3 ^ 2 * ((S.ofLp 0 / 100 + 2 * R) * (S.ofLp 1 / 100 + 2 * R)) ≤ 10000 * energy potential ψ
  filter_upwards [tendsto_natCast_atTop_atTop.eventually_ge_atTop (1:ℝ), (tendsto_natCast_atTop_atTop.atTop_mul_const hδ).eventually_ge_atTop (par 3^2*(19/20*R*(1+√3)+2*R^2))] with n n1 n2 ψ hψ hb
  --> n : ℕ;  n1 : 1 ≤ ↑n;  n2 : par 3 ^ 2 * (19 / 20 * R * (1 + √3) + 2 * R ^ 2) ≤ ↑n * δ
  --> ψ : (Fin (2 * n ^ 2) → Space) → ℝ;  hψ : IsState (2 * n ^ 2) (n ^ 2) ψ
  --> hb : Function.support ψ ⊆ _root_.box (2 * n ^ 2) !₂[95 * ↑n, 95 * √3 * ↑n]
  --> ⊢ 2 * ↑n ^ 2 * b ≤ energy potential ψ
  have := hR _ _ ψ _ (fun k => by fin_cases k <;> simp) hψ hb
  --> this : ↑(2 * n ^ 2) * (par 2 - δ) - par 3 ^ 2 * ((!₂[95 * ↑n, 95 * √3 * ↑n].ofLp 0 / 100 + 2 * R) * (!₂[95 * ↑n, 95 * √3 * ↑n].ofLp 1 / 100 + 2 * R)) ≤ 10000 * energy potential ψ
  simp [e] at this
  --> this : 2 * ↑n ^ 2 * (10000 * b + par 3 ^ 2 * (0.45125 * √3) + 2 * δ - δ) ≤ 10000 * energy potential ψ + par 3 ^ 2 * ((95 * ↑n / 100 + 2 * R) * (95 * √3 * ↑n / 100 + 2 * R))
  linear_combination (this + 2*n*n2 + 4*par 3^2*R^2*n1)/10000
end Lo
end
end

/-! ## U1: Gaussian space, scores, partitions of unity, concentration -/
section
open Finset MeasureTheory ProbabilityTheory MvPolynomial
noncomputable section
namespace Up
abbrev Site := ℤ × ℤ
abbrev Ix := Site × ℕ
abbrev Om := Ix → ℝ
abbrev Po := MvPolynomial Ix ℝ
abbrev Der := Derivation ℝ Po Po
def mu : Measure Om := Measure.infinitePi fun _ => gaussianReal 0 1
instance : IsProbabilityMeasure mu := by unfold mu; infer_instance
structure Mo (f : Om → ℝ) : Prop where
  m : Measurable f
  n : ∀ n : ℕ, Integrable (fun w => |f w|^n) mu
section
variable {f g : Om → ℝ}
lemma Mo.i (h : Mo f) : Integrable f mu := (h.n 1).mono' h.m.aestronglyMeasurable (by simp)
lemma Mo.of (m : Measurable f) (h : ∀ n, ∃ g, Integrable g mu ∧ ∀ w, |f w|^n ≤ g w) : Mo f := ⟨m, fun n => by
  --> ⊢ Integrable (fun w => |f w| ^ n) mu
  obtain ⟨g, i, l⟩ := h n
  --> g : Om → ℝ;  i : Integrable g mu;  l : ∀ (w : Om), |f w| ^ n ≤ g w
  exact i.mono' (Measurable.aestronglyMeasurable (by fun_prop)) (by simp [l])⟩
lemma Mo.bdd (m : Measurable f) (B) (h : ∀ w, |f w| ≤ B) : Mo f := .of m fun n => ⟨_, integrable_const (B^n), fun w => by gcongr; /-> ⊢ |f w| ≤ B -/ exact h w⟩
lemma Mo.const (c) : Mo fun _ => c := .bdd measurable_const _ fun _ => le_rfl
lemma Mo.add (h : Mo f) (k : Mo g) : Mo fun w => f w + g w := .of (h.m.add k.m) fun n => ⟨_, ((h.n n).fun_add (k.n n)).const_mul (2^(n-1)), fun w => by
  --> ⊢ |f w + g w| ^ n ≤ 2 ^ (n - 1) * (|f w| ^ n + |g w| ^ n)
  grw [abs_add_le]; /-> ⊢ (|f w| + |g w|) ^ n ≤ 2 ^ (n - 1) * (|f w| ^ n + |g w| ^ n) -/ exact add_pow_le (abs_nonneg _) (abs_nonneg _) _⟩
lemma Mo.mul (h : Mo f) (k : Mo g) : Mo fun w => f w * g w := .of (h.m.mul k.m) fun n => ⟨_, (h.n (n*2)).fun_add (k.n (n*2)), fun w => by
  --> ⊢ |f w * g w| ^ n ≤ |f w| ^ (n * 2) + |g w| ^ (n * 2)
  simp only [abs_mul, mul_pow, pow_mul]; /-> ⊢ |f w| ^ n * |g w| ^ n ≤ (|f w| ^ n) ^ 2 + (|g w| ^ n) ^ 2 -/ nlinarith [sq_nonneg (|f w|^n - |g w|^n), sq_nonneg (|f w|^n + |g w|^n)]⟩
lemma Mo.sq (h : Mo f) : Mo fun w => f w^2 := by simpa [pow_two] using h.mul h
lemma Mo.sum {ι : Type} {s : Finset ι} {f : ι → Om → ℝ} (h : ∀ i, Mo (f i)) : Mo fun w => ∑ i ∈ s, f i w := by
  induction s using Finset.cons_induction with
  --> ⊢ Mo fun w => ∑ i ∈ ∅, f i w
  | empty => exact .const _
  --> a : ι;  h✝ : a ∉ s;  ih : Mo fun w => ∑ i ∈ s, f i w  ⊢ Mo fun w => ∑ i ∈ cons a s h✝, f i w
  | cons a s _ ih => simp only [sum_cons]; /-> ⊢ Mo fun w => f a w + ∑ i ∈ s, f i w -/ exact (h a).add ih
lemma Mo.ev (p : Po) : Mo fun w => eval w p := by
  induction p using MvPolynomial.induction_on with
  --> a : ℝ  ⊢ Mo fun w => (eval w) (C a)
  | C a => simpa using Mo.const a
  --> p q : MvPolynomial Ix ℝ;  a : Mo fun w => (eval w) p;  b : Mo fun w => (eval w) q
  --> ⊢ Mo fun w => (eval w) (p + q)
  | add p q a b => simpa using a.add b
  | mul_X p i a =>
    --> p : MvPolynomial Ix ℝ;  i : Ix;  a : Mo fun w => (eval w) p  ⊢ Mo fun w => (eval w) (p * X i)
    simp only [map_mul, eval_X]
    --> ⊢ Mo fun w => (eval w) p * w i
    exact a.mul ⟨measurable_pi_apply i, fun n => (measurePreserving_eval_infinitePi (fun _ : Ix => gaussianReal 0 1) i).integrable_comp_of_integrable
      (memLp_id_gaussianReal' (n:ℕ) (by simp)).integrable_norm_pow'⟩
end
lemma upd (i : Ix) : MeasurePreserving (fun p : Om × ℝ => Function.update p.1 i p.2) (mu.prod (gaussianReal 0 1)) mu := by
  refine ⟨measurable_update', Measure.eq_infinitePi _ fun s t ht => ?_⟩
  --> s : Finset Ix;  t : Ix → Set ℝ;  ht : ∀ (i : Ix), MeasurableSet (t i)
  --> ⊢ (Measure.map … (mu.prod (gaussianReal 0 1))) ((↑s).pi t) = ∏ i ∈ s, (gaussianReal 0 1) (t i)
  rw [Measure.map_apply measurable_update' (.pi s.countable_toSet fun _ _ => ht _)]
  --> ⊢ (mu.prod (gaussianReal 0 1)) (… ⁻¹' (↑s).pi fun x => t x) = ∏ i ∈ s, (gaussianReal 0 1) (t i)
  have : (fun p : Om × ℝ => Function.update p.1 i p.2) ⁻¹' (s : Set Ix).pi t = (s.erase i : Set Ix).pi t ×ˢ (if i ∈ s then t i else Set.univ) := by
    ext p; simp only [Set.mem_preimage, Set.mem_pi, Set.mem_prod, Function.update_apply]; /-> p : Om × ℝ  ⊢ (∀ i_1 ∈ ↑s, (if i_1 = i then p.2 else p.1 i_1) ∈ t i_1) ↔ (∀ i_1 ∈ ↑(s.erase i), p.1 i_1 ∈ t i_1) ∧ p.2 ∈ if i ∈ s then t i else Set.univ -/ grind
  rw [this, Measure.prod_prod, mu, Measure.infinitePi_pi _ fun _ _ => ht _]
  --> ⊢ (∏ i ∈ s.erase i, (gaussianReal 0 1) (t i)) * (gaussianReal 0 1) (if i ∈ s then t i else Set.univ) = ∏ i ∈ s, (gaussianReal 0 1) (t i)
  split_ifs with h
  --> h : i ∈ s
  --> ⊢ (∏ i ∈ s.erase i, (gaussianReal 0 1) (t i)) * (gaussianReal 0 1) (t i) = ∏ i ∈ s, (gaussianReal 0 1) (t i)
  · exact prod_erase_mul _ _ h
  --> h : i ∉ s
  --> ⊢ (∏ i ∈ s.erase i, (gaussianReal 0 1) (t i)) * (gaussianReal 0 1) Set.univ = ∏ i ∈ s, (gaussianReal 0 1) (t i)
  · simp [h]
lemma stein1 {f g : ℝ → ℝ} (d : ∀ t, HasDerivAt f (g t) t) (a : Integrable f (gaussianReal 0 1)) (b : Integrable (fun t => g t - f t * t) (gaussianReal 0 1)) :
    ∫ t, (g t - f t * t) ∂gaussianReal 0 1 = 0 := by
  rw [gaussianReal_of_var_ne_zero _ one_ne_zero, integrable_withDensity_iff_integrable_smul' (measurable_gaussianPDF _ _) (.of_forall fun _ => gaussianPDF_lt_top)] at a b
  --> a : Integrable (fun x => (gaussianPDF 0 1 x).toReal • f x) ℙ
  --> b : Integrable (fun x => (gaussianPDF 0 1 x).toReal • (g x - f x * x)) ℙ
  simp only [toReal_gaussianPDF] at a b
  --> a : Integrable (fun x => gaussianPDFReal 0 1 x • f x) ℙ
  --> b : Integrable (fun x => gaussianPDFReal 0 1 x • (g x - f x * x)) ℙ
  rw [integral_gaussianReal_eq_integral_smul one_ne_zero]
  --> ⊢ ∫ (x : ℝ), gaussianPDFReal 0 1 x • (g x - f x * x) = 0
  refine integral_eq_zero_of_hasDerivAt_of_integrable (fun t => ?_) b a
  --> t : ℝ
  --> ⊢ HasDerivAt (fun x => gaussianPDFReal 0 1 x • f x) (gaussianPDFReal 0 1 t • (g t - f t * t)) t
  simp only [gaussianPDFReal, sub_zero, smul_eq_mul]
  --> ⊢ HasDerivAt (fun x => (√(2 * Real.pi * ↑1))⁻¹ * Real.exp (-x ^ 2 / (2 * ↑1)) * f x) ((√(2 * Real.pi * ↑1))⁻¹ * Real.exp (-t ^ 2 / (2 * ↑1)) * (g t - f t * t)) t
  exact ((((hasDerivAt_pow 2 t).fun_neg.div_const _).exp.const_mul _).fun_mul (d t)).congr_deriv (by simp; /-> ⊢ (√Real.pi)⁻¹ * (√2)⁻¹ * (Real.exp (-t ^ 2 / 2) * (-(2 * t) / 2)) * f t + (√Real.pi)⁻¹ * (√2)⁻¹ * Real.exp (-t ^ 2 / 2) * g t = (√Real.pi)⁻¹ * (√2)⁻¹ * Real.exp (-t ^ 2 / 2) * (g t - f t * t) -/ ring)
structure Gr (f : Om → ℝ) (g : Der → Om → ℝ) : Prop where
  m : Mo f
  m' : ∀ D, Mo (g D)
  a : ∀ D E w, g (D+E) w = g D w + g E w
  s : ∀ (p : Po) D w, g (p • D) w = eval w p * g D w
  d : ∀ i w t, HasDerivAt (fun t => f (Function.update w i t)) (g (pderiv i) (Function.update w i t)) t
lemma Gr.ev (p : Po) : Gr (fun w => eval w p) fun D w => eval w (D p) := ⟨.ev _, fun _ => .ev _, by simp, by simp, fun i w t => by
  --> ⊢ HasDerivAt (fun t => (eval (Function.update w i t)) p) ((eval (Function.update w i t)) ((pderiv i) p)) t
  induction p using MvPolynomial.induction_on with
  --> a : ℝ
  --> ⊢ HasDerivAt (fun t => (eval (Function.update w i t)) (C a)) ((eval (Function.update w i t)) ((pderiv i) (C a))) t
  | C a => simpa using hasDerivAt_const t a
  --> p q : MvPolynomial Ix ℝ
  --> a : HasDerivAt (fun t => (eval (Function.update w i t)) p) ((eval (Function.update w i t)) ((pderiv i) p)) t
  --> b : HasDerivAt (fun t => (eval (Function.update w i t)) q) ((eval (Function.update w i t)) ((pderiv i) q)) t
  --> ⊢ HasDerivAt (fun t => (eval (Function.update w i t)) (p + q)) ((eval (Function.update w i t)) ((pderiv i) (p + q))) t
  | add p q a b => simpa using a.fun_add b
  | mul_X p j a =>
    --> p : MvPolynomial Ix ℝ;  j : Ix
    --> a : HasDerivAt (fun t => (eval (Function.update w i t)) p) ((eval (Function.update w i t)) ((pderiv i) p)) t
    --> ⊢ HasDerivAt (fun t => (eval (Function.update w i t)) (p * X j)) ((eval (Function.update w i t)) ((pderiv i) (p * X j))) t
    by_cases h : j = i
    --> h : j = i
    · simpa [h, mul_comm t, add_comm] using a.fun_mul (hasDerivAt_id' t)
    --> h : ¬j = i
    · simpa [h, mul_comm (w j)] using a.mul_const (w j)⟩
lemma Gr.mul {f g f' g'} (h : Gr f f') (k : Gr g g') : Gr (fun w => f w * g w) fun D w => f' D w * g w + f w * g' D w :=
  ⟨h.m.mul k.m, fun D => ((h.m' D).mul k.m).add (h.m.mul (k.m' D)), fun _ _ _ => by rw [h.a, k.a]; ring, fun _ _ _ => by rw [h.s, k.s]; ring, fun i w t => (h.d i w t).fun_mul (k.d i w t)⟩
lemma Gr.comp {f f'} (h : Gr f f') {u v : ℝ → ℝ} (d : ∀ t, HasDerivAt u (v t) t) (c : Continuous v) {A B} (a : ∀ t, |u t| ≤ A) (b : ∀ t, |v t| ≤ B) :
    Gr (fun w => u (f w)) fun D w => v (f w) * f' D w :=
  ⟨.bdd ((Differentiable.continuous fun t => (d t).differentiableAt).measurable.comp h.m.m) _ fun _ => a _, fun D => (Mo.bdd (c.measurable.comp h.m.m) _ fun _ => b _).mul (h.m' D),
    fun _ _ _ => by rw [h.a]; ring, fun _ _ _ => by rw [h.s]; ring, fun i w t => (d _).comp t (h.d i w t)⟩
def XX {N} (p : Fin N → Fin 2 → Po) (w : Om) : Conf N := ∑ i, ∑ k, eval w (p i k) • ee i k
lemma XX_apply {N} (p : Fin N → Fin 2 → Po) (w i k) : XX p w i k = eval w (p i k) := by
  simp [XX, ee_apply, ite_and, -Fin.sum_univ_two]
lemma XX_m {N} (p : Fin N → Fin 2 → Po) : Measurable (XX p) := measurable_sum _ fun _ _ => measurable_sum _ fun _ _ => (Mo.ev _).m.smul_const _
lemma Mo.test {N} {X : Om → Conf N} (m : Measurable X) {f : Conf N → ℝ} (c : Continuous f) (s : HasCompactSupport f) : Mo fun w => f (X w) :=
  let ⟨B, h⟩ := c.bounded_above_of_compact_support s; .bdd (c.measurable.comp m) B fun _ => h _
lemma Gr.test {N} (p : Fin N → Fin 2 → Po) {f : Conf N → ℝ} (c : ContDiff ℝ 1 f) (s : HasCompactSupport f) :
    Gr (fun w => f (XX p w)) fun D w => ∑ i, ∑ k, eval w (D (p i k)) * fderiv ℝ f (XX p w) (ee i k) := by
  refine ⟨.test (XX_m p) c.continuous s, fun D => .sum fun i => .sum fun k => (Mo.ev _).mul (.test (XX_m p) ((c.continuous_fderiv (by simp)).clm_apply continuous_const) (s.fderiv_apply ℝ _)),
    by simp [add_mul, sum_add_distrib, -Fin.sum_univ_two], by simp [mul_sum, mul_assoc, -Fin.sum_univ_two], fun j w t => ?_⟩
  --> j : Ix;  w : Ix → ℝ;  t : ℝ
  --> ⊢ HasDerivAt (fun t => f (XX p (Function.update w j t))) (∑ i, ∑ k, (eval (Function.update w j t)) ((pderiv j) (p i k)) * (fderiv ℝ f (XX p (Function.update w j t))) (ee i k)) t
  have : HasDerivAt (fun t => XX p (Function.update w j t)) _ t := HasDerivAt.fun_sum fun i (_ : i ∈ univ) => HasDerivAt.fun_sum fun k (_ : k ∈ univ) => ((Gr.ev (p i k)).d j w t).smul_const (ee i k)
  --> this : HasDerivAt (fun t => XX p (Function.update w j t)) (∑ i, ∑ i_1, (eval (Function.update w j t)) ((pderiv j) (p i i_1)) • ee i i_1) t
  exact ((c.differentiable (by simp) _).hasFDerivAt.comp_hasDerivAt t this).congr_deriv (by simp)
def Sc (D : Der) (S : Po) : Prop := ∀ f g, Gr f g → ∫ w, g D w ∂mu = ∫ w, f w * eval w S ∂mu
lemma Sc.X (i) : Sc (pderiv i) (X i) := fun f g h => by
  --> ⊢ ∫ (w : Om), g (pderiv i) w ∂mu = ∫ (w : Om), f w * (eval w) (MvPolynomial.X i) ∂mu
  have a := (h.m.mul (.ev (.X i))).i
  --> a : Integrable (fun w => f w * (eval w) (MvPolynomial.X i)) mu
  have b := (h.m' (pderiv i)).i
  --> b : Integrable (g (pderiv i)) mu
  have c := b.sub' a
  --> c : Integrable (fun a => g (pderiv i) a - f a * (eval a) (MvPolynomial.X i)) mu
  have d := (upd i).integrable_comp_of_integrable c
  --> d : Integrable ((fun a => g (pderiv i) a - f a * (eval a) (MvPolynomial.X i)) ∘ fun p => Function.update p.1 i p.2) (mu.prod (gaussianReal 0 1))
  have e := integral_map (upd i).aemeasurable ((upd i).map_eq.symm ▸ c.1)
  --> e : ∫ (y : Ix → ℝ), g (pderiv i) y - f y * (eval y) (MvPolynomial.X i) ∂Measure.map (fun p => Function.update p.1 i p.2) (mu.prod (gaussianReal 0 1)) = ∫ (x : Om × ℝ), g (pderiv i) (Function.update x.1 i x.2) - f (Function.update x.1 i x.2) * (eval (Function.update x.1 i x.2)) (MvPolynomial.X i) ∂mu.prod (gaussianReal 0 1)
  rw [(upd i).map_eq] at e
  --> e : ∫ (y : Ix → ℝ), … ∂mu = …
  rw [← sub_eq_zero, ← integral_sub b a]
  --> ⊢ ∫ (a : Om), g (pderiv i) a - f a * (eval a) (MvPolynomial.X i) ∂mu = 0
  refine e.trans ((integral_prod _ d).trans (integral_eq_zero_of_ae ?_))
  --> ⊢ (fun x => ∫ (y : ℝ), ((fun a => …) ∘ fun p => Function.update p.1 i p.2) (x, y) ∂gaussianReal 0 1) =ᵐ[mu] 0
  filter_upwards [d.prod_right_ae, ((upd i).integrable_comp_of_integrable h.m.i).prod_right_ae] with w x y
  --> w : Om
  --> x : Integrable (fun y => ((fun a => g (pderiv i) a - f a * (eval a) (MvPolynomial.X i)) ∘ fun p => Function.update p.1 i p.2) (w, y)) (gaussianReal 0 1)
  --> y : Integrable (fun y => (f ∘ fun p => Function.update p.1 i p.2) (w, y)) (gaussianReal 0 1)
  --> ⊢ ∫ (y : ℝ), … (w, y) ∂gaussianReal 0 1 = 0 w
  simpa using stein1 (h.d i w) y (by simpa using x)
lemma Sc.add {D E S T} (a : Sc D S) (b : Sc E T) : Sc (D+E) (S+T) := fun f g h => by
  --> ⊢ ∫ (w : Om), g (D + E) w ∂mu = ∫ (w : Om), f w * (eval w) (S + T) ∂mu
  simp only [h.a, map_add, mul_add]
  --> ⊢ ∫ (w : Om), g D w + g E w ∂mu = ∫ (w : Om), f w * (eval w) S + f w * (eval w) T ∂mu
  rw [integral_add (h.m' _).i (h.m' _).i, integral_add (h.m.mul (.ev _)).i (h.m.mul (.ev _)).i, a f g h, b f g h]
lemma Sc.smul {D S} (a : Sc D S) (p : Po) : Sc (p • D) (p*S - D p) := fun f g h => by
  --> ⊢ ∫ (w : Om), g (p • D) w ∂mu = ∫ (w : Om), f w * (eval w) (p * S - D p) ∂mu
  have := a _ _ (h.mul (.ev p))
  --> this : ∫ (w : Om), g D w * (eval w) p + f w * (eval w) (D p) ∂mu = ∫ (w : Om), f w * (eval w) p * (eval w) S ∂mu
  rw [integral_add ((h.m' _).mul (.ev _)).i (h.m.mul (.ev _)).i] at this
  --> this : ∫ (a : Om), g D a * (eval a) p ∂mu + ∫ (a : Om), f a * (eval a) (D p) ∂mu = …
  simp only [h.s, map_sub, mul_sub]
  --> ⊢ ∫ (w : Om), (eval w) p * g D w ∂mu = ∫ (w : Om), f w * (eval w) (p * S) - f w * (eval w) (D p) ∂mu
  rw [integral_sub (h.m.mul (.ev _)).i (h.m.mul (.ev _)).i]
  --> ⊢ ∫ (w : Om), (eval w) p * g D w ∂mu = ∫ (a : Om), f a * (eval a) (p * S) ∂mu - ∫ (a : Om), f a * (eval a) (D p) ∂mu
  simp only [map_mul, ← mul_assoc, ← this, mul_comm (g D _)]; /-> ⊢ ∫ (w : Om), (eval w) p * g D w ∂mu = ∫ (a : Om), (eval a) p * g D a ∂mu + … - ∫ (a : Om), f a * (eval a) (D p) ∂mu -/ ring
lemma Sc.sum {ι : Type} {s : Finset ι} {D : ι → Der} {S : ι → Po} (h : ∀ i, Sc (D i) (S i)) : Sc (∑ i ∈ s, D i) (∑ i ∈ s, S i) := by
  induction s using Finset.cons_induction with
  --> ⊢ Sc (∑ i ∈ ∅, D i) (∑ i ∈ ∅, S i)
  | empty => simpa using (Sc.X 0).smul 0
  --> a : ι;  h✝ : a ∉ s;  ih : Sc (∑ i ∈ s, D i) (∑ i ∈ s, S i)
  --> ⊢ Sc (∑ i ∈ cons a s h✝, D i) (∑ i ∈ cons a s h✝, S i)
  | cons a s _ ih => simp only [sum_cons]; /-> ⊢ Sc (D a + ∑ i ∈ s, D i) (S a + ∑ i ∈ s, S i) -/ exact (h a).add ih
lemma Sc.rmul {D S} (a : Sc D S) (c : ℝ) : Sc (c • D) (c • S) := by
  convert a.smul (C c) using 1
  --> ⊢ c • D = C c • D
  · exact (algebraMap_smul Po c D).symm
  --> ⊢ c • S = C c * S - D (C c)
  · simp [C_mul']
def Ex : Po →ₗ[ℝ] ℝ := ⟨⟨fun p => ∫ w, eval w p ∂mu, fun p q => by simpa using integral_add (Mo.ev p).i (Mo.ev q).i⟩, by simp [integral_const_mul]⟩
lemma Ex_def (p) : ∫ w, eval w p ∂mu = Ex p := rfl
@[simp] lemma Ex1 : Ex 1 = 1 := by simp [← Ex_def]
lemma Sc.ex {D S} (a : Sc D S) (p) : Ex (p*S) = Ex (D p) := by simpa [← Ex_def] using (a _ _ (.ev p)).symm
attribute [irreducible] Ex
lemma ims {ι : Type} [DecidableEq ι] (E : Finset ι) {t : ι → Om → ℝ} {t' : ι → Der → Om → ℝ} (h : ∀ e, Gr (t e) (t' e)) :
    ∃ (κ : Type) (_ : Fintype κ) (S : κ → ι → Prop) (a : κ → Om → ℝ) (b : κ → Der → Om → ℝ), (∀ s, Gr (a s) (b s)) ∧
    (∀ s w, a s w ≠ 0 → ∀ e ∈ E, (S s e → t e w ≠ 0) ∧ (¬ S s e → Real.cos (t e w) ≠ 0)) ∧ (∀ w, ∑ s, a s w^2 = 1) ∧
    ∀ D w x, ∑ s, (b s D w - a s w * x)^2 = x^2 + ∑ e ∈ E, t' e D w^2 := by
  induction E using Finset.induction with
  --> ⊢ ∃ κ x S a b, (∀ (s : κ), Gr (a s) (b s)) ∧ (∀ (s : κ) (w : Om), a s w ≠ 0 → ∀ e ∈ ∅, …) ∧ (∀ (w : Om), ∑ s, a s w ^ 2 = 1) ∧ ∀ (D : Der) (w : Om) (x_1 : ℝ), ∑ s, (b s D w - a s w * x_1) ^ 2 = x_1 ^ 2 + ∑ e ∈ ∅, t' e D w ^ 2
  | empty => exact ⟨Unit, inferInstance, fun _ _ => True, _, _, fun _ => .ev 1, by simp, by simp, by simp⟩
  | insert e E he ih =>
    --> e : ι;  he : e ∉ E
    --> ih : ∃ κ x S a b, (∀ (s : κ), Gr (a s) (b s)) ∧ (∀ (s : κ) (w : Om), a s w ≠ 0 → ∀ e ∈ E, (S s e → t e w ≠ 0) ∧ (¬S s e → Real.cos (t e w) ≠ 0)) ∧ (∀ (w : Om), ∑ s, a s w ^ 2 = 1) ∧ ∀ (D : Der) (w : Om) (x_1 : ℝ), ∑ s, (b s D w - a s w * x_1) ^ 2 = x_1 ^ 2 + ∑ e ∈ E, t' e D w ^ 2
    --> ⊢ ∃ κ x S a b, (∀ (s : κ), Gr (a s) (b s)) ∧ (∀ (s : κ) (w : Om), a s w ≠ 0 → ∀ e_1 ∈ insert e E, (S s e_1 → t e_1 w ≠ 0) ∧ (¬S s e_1 → Real.cos (t e_1 w) ≠ 0)) ∧ (∀ (w : Om), ∑ s, a s w ^ 2 = 1) ∧ ∀ (D : Der) (w : Om) (x_1 : ℝ), ∑ s, (b s D w - a s w * x_1) ^ 2 = x_1 ^ 2 + ∑ e ∈ insert e E, t' e D w ^ 2
    obtain ⟨κ, _, S, a, b, h1, h2, h3, h4⟩ := ih
    --> κ : Type;  w✝ : Fintype κ;  S : κ → ι → Prop;  a : κ → Om → ℝ;  b : κ → Der → Om → ℝ
    --> h1 : ∀ (s : κ), Gr (a s) (b s)
    --> h2 : ∀ (s : κ) (w : Om), a s w ≠ 0 → ∀ e ∈ E, (S s e → t e w ≠ 0) ∧ (¬S s e → Real.cos (t e w) ≠ 0)
    --> h3 : ∀ (w : Om), ∑ s, a s w ^ 2 = 1
    --> h4 : ∀ (D : Der) (w : Om) (x : ℝ), ∑ s, (b s D w - a s w * x) ^ 2 = x ^ 2 + ∑ e ∈ E, t' e D w ^ 2
    have c := (h e).comp Real.hasDerivAt_cos (by fun_prop) Real.abs_cos_le_one (B := 1) (by simp [Real.abs_sin_le_one])
    --> c : Gr (fun w => Real.cos (t e w)) fun D w => -Real.sin (t e w) * t' e D w
    have s := (h e).comp Real.hasDerivAt_sin (by fun_prop) Real.abs_sin_le_one Real.abs_cos_le_one
    --> s : Gr (fun w => Real.sin (t e w)) fun D w => Real.cos (t e w) * t' e D w
    have g (z : Bool) : Gr (fun w => cond z (Real.sin (t e w)) (Real.cos (t e w))) fun D w => cond z (Real.cos (t e w)) (-Real.sin (t e w)) * t' e D w := by
      cases z; /-> ⊢ Gr (fun w => bif false then Real.sin (t e w) else Real.cos (t e w)) fun D w => (bif false then Real.cos (t e w) else -Real.sin (t e w)) * t' e D w -/ exacts [c, s]
    refine ⟨κ × Bool, inferInstance, fun s i => if i = e then s.2 = true else S s.1 i, _, _, fun s => (h1 s.1).mul (g s.2), ?_, fun w => ?_, fun D w x => ?_⟩
    --> ⊢ ∀ (s : κ × Bool) (w : Om), (a s.1 w * bif s.2 then Real.sin (t e w) else Real.cos (t e w)) ≠ 0 → ∀ e_1 ∈ insert e E, ((fun s i => if i = e then s.2 = true else S s.1 i) s e_1 → t e_1 w ≠ 0) ∧ (¬(fun s i => if i = e then s.2 = true else S s.1 i) s e_1 → Real.cos (t e_1 w) ≠ 0)
    · rintro ⟨k, z⟩ w n i hi
      --> k : κ;  z : Bool;  w : Om
      --> n : (a (k, z).1 w * bif (k, z).2 then Real.sin (t e w) else Real.cos (t e w)) ≠ 0;  i : ι
      --> hi : i ∈ insert e E  ⊢ (… (k, z) i → t i w ≠ 0) ∧ (¬… (k, z) i → Real.cos (t i w) ≠ 0)
      by_cases l : i = e
      --> l : i = e
      · have := right_ne_zero_of_mul n
        --> this : (bif (k, z).2 then Real.sin (t e w) else Real.cos (t e w)) ≠ 0
        cases z <;> simp [l] <;> intro q <;> simp [q] at this
      --> l : ¬i = e
      · simpa [l] using h2 k w (left_ne_zero_of_mul n) i (by simpa [l] using hi)
    --> w : Om  ⊢ ∑ s, (a s.1 w * bif s.2 then Real.sin (t e w) else Real.cos (t e w)) ^ 2 = 1
    · simp [Fintype.sum_prod_type, mul_pow, ← mul_add, h3]
    --> D : Der;  w : Om;  x : ℝ
    --> ⊢ ∑ s, ((b s.1 D w * bif s.2 then Real.sin (t e w) else Real.cos (t e w)) + a s.1 w * ((bif s.2 then Real.cos (t e w) else -Real.sin (t e w)) * t' e D w) - (a s.1 w * bif s.2 then Real.sin (t e w) else Real.cos (t e w)) * x) ^ 2 = x ^ 2 + ∑ e ∈ insert e E, t' e D w ^ 2
    · rw [sum_insert he, add_left_comm, ← h4, ← mul_one (t' e D w^2), ← h3 w, mul_sum, ← sum_add_distrib, Fintype.sum_prod_type]
      --> ⊢ ∑ x_1, ∑ y, ((b (x_1, y).1 D w * bif (x_1, y).2 then Real.sin (t e w) else Real.cos (t e w)) + a (x_1, y).1 w * ((bif (x_1, y).2 then Real.cos (t e w) else -Real.sin (t e w)) * t' e D w) - (a (x_1, y).1 w * bif (x_1, y).2 then Real.sin (t e w) else Real.cos (t e w)) * x) ^ 2 = ∑ x_1, (t' e D w ^ 2 * a x_1 w ^ 2 + (b x_1 D w - a x_1 w * x) ^ 2)
      refine sum_congr rfl fun k _ => ?_
      --> k : κ;  x✝ : k ∈ univ
      --> ⊢ ∑ y, ((b (k, y).1 D w * bif (k, y).2 then Real.sin (t e w) else Real.cos (t e w)) + a (k, y).1 w * ((bif (k, y).2 then Real.cos (t e w) else -Real.sin (t e w)) * t' e D w) - (a (k, y).1 w * bif (k, y).2 then Real.sin (t e w) else Real.cos (t e w)) * x) ^ 2 = t' e D w ^ 2 * a k w ^ 2 + (b k D w - a k w * x) ^ 2
      simp; /-> ⊢ (b k D w * Real.sin (t e w) + a k w * (Real.cos (t e w) * t' e D w) - a k w * Real.sin (t e w) * x) ^ 2 + (b k D w * Real.cos (t e w) + -(a k w * (Real.sin (t e w) * t' e D w)) - a k w * Real.cos (t e w) * x) ^ 2 = … -/ linear_combination ((b k D w - a k w*x)^2 + t' e D w^2*a k w^2) * Real.sin_sq_add_cos_sq (t e w)
def bmp : ContDiffBump (1/2:ℝ) := ⟨0.499, 1/2, by norm_num, by norm_num⟩
def rd (t : ℝ) : ℝ := Real.pi/2 * bmp.normed volume t
def ramp (t : ℝ) : ℝ := ∫ s in 0..t, rd s
lemma rdc : Continuous rd := continuous_const.mul bmp.continuous_normed
lemma rd0 (t) : 0 ≤ rd t := mul_nonneg (by positivity) (bmp.nonneg_normed _)
lemma rds {t} (h : rd t ≠ 0) : 0 < t ∧ t < 1 := by
  have : t ∈ Function.support (bmp.normed volume) := right_ne_zero_of_mul h
  rw [bmp.support_normed_eq, Real.ball_eq_Ioo] at this
  --> this : t ∈ Set.Ioo (1 / 2 - bmp.rOut) (1 / 2 + bmp.rOut)
  norm_num [bmp] at this; /-> this : 0 < t ∧ t < 1 -/ exact this
lemma rdb (t) : |rd t| ≤ 1.58 := by
  have := bmp.nonneg_normed (μ := volume) t
  --> this : 0 ≤ bmp.normed ℙ t
  grw [abs_of_nonneg (rd0 t), rd, Real.pi_lt_d2.le, bmp.normed_le_div_measure_closedBall_rIn volume]
  --> ⊢ 3.15 / 2 * (1 / ℙ.real (Metric.closedBall (1 / 2) bmp.rIn)) ≤ 1.58
  norm_num [bmp]
lemma ramp0 {t} (h : t ≤ 0) : ramp t = 0 := intervalIntegral.integral_zero_ae (.of_forall fun s hs => by
  --> ⊢ rd s = 0
  by_contra e; rw [Set.uIoc_of_ge h] at hs; /-> hs : s ∈ Set.Ioc t 0;  e : ¬rd s = 0  ⊢ False -/ linarith [(rds e).1, hs.2])
lemma ramp1 {t} (h : 1 ≤ t) : ramp t = Real.pi/2 := by
  rw [ramp, intervalIntegral.integral_eq_integral_of_support_subset fun s e => ⟨(rds e).1, (rds e).2.le.trans h⟩]
  --> ⊢ ∫ (x : ℝ), rd x ∂ℙ = Real.pi / 2
  simp only [rd, integral_const_mul, bmp.integral_normed, mul_one]
lemma Gr.ramp {f g} (h : Gr f g) : Gr (fun w => ramp (f w)) fun D w => rd (f w) * g D w := by
  have d (t) : HasDerivAt Up.ramp (rd t) t := (rdc.integral_hasStrictDerivAt 0 t).hasDerivAt
  have m := monotone_of_hasDerivAt_nonneg d rd0
  --> m : Monotone Up.ramp
  refine h.comp d rdc (A := Real.pi/2) (fun t => ?_) rdb
  --> t : ℝ  ⊢ |Up.ramp t| ≤ Real.pi / 2
  rw [abs_of_nonneg ((ramp0 (min_le_left 0 t)).ge.trans (m (min_le_right ..)))]
  --> ⊢ Up.ramp t ≤ Real.pi / 2
  exact (m (le_max_left t 1)).trans (ramp1 (le_max_right ..)).le
def nb (i : Site) (r : ℤ) : Finset Site := Icc (i.1-r) (i.1+r) ×ˢ Icc (i.2-r) (i.2+r)
def Agree (i : Site) (w v : Om) : Prop := ∀ a ∈ nb i 100 ×ˢ range 4, w a = v a
lemma cheb {Y : Site → Om → ℝ} {B : ℝ} (m : ∀ i, Measurable (Y i)) (b : ∀ i w, |Y i w| ≤ B) (l : ∀ i w v, Agree i w v → Y i w = Y i v)
    (z : ∀ i, ∫ w, Y i w ∂mu = 0) (A : Finset Site) : ∫ w, (∑ i ∈ A, Y i w)^2 ∂mu ≤ A.card * (160801 * (B*B)) := by
  have M (i) := Mo.bdd (m i) B (b i)
  --> M : ∀ (i : Site), Mo (Y i)
  have B0 := (abs_nonneg _).trans (b 0 0)
  --> B0 : 0 ≤ B
  simp only [sq, sum_mul_sum]
  --> ⊢ ∫ (w : Om), ∑ i ∈ A, ∑ j ∈ A, Y i w * Y j w ∂mu ≤ ↑(#A) * (160801 * (B * B))
  rw [integral_finset_sum _ fun i _ => (Mo.sum fun j => (M i).mul (M j)).i, ← nsmul_eq_mul]
  --> ⊢ ∑ i ∈ A, ∫ (a : Om), ∑ i_1 ∈ A, Y i a * Y i_1 a ∂mu ≤ #A • (160801 * (B * B))
  refine sum_le_card_nsmul _ _ _ fun i _ => ?_
  --> i : Site;  x✝ : i ∈ A  ⊢ ∫ (a : Om), ∑ i_1 ∈ A, Y i a * Y i_1 a ∂mu ≤ 160801 * (B * B)
  rw [integral_finset_sum _ fun j _ => ((M i).mul (M j)).i]
  --> ⊢ ∑ i_1 ∈ A, ∫ (a : Om), Y i a * Y i_1 a ∂mu ≤ 160801 * (B * B)
  refine (sum_le_sum (g := fun j => if j ∈ nb i 200 then B*B else 0) fun j _ => ?_).trans ?_
  --> j : Site;  x✝ : j ∈ A  ⊢ ∫ (a : Om), Y i a * Y j a ∂mu ≤ if j ∈ nb i 200 then B * B else 0
  · split_ifs with h
    --> h : j ∈ nb i 200  ⊢ ∫ (a : Om), Y i a * Y j a ∂mu ≤ B * B
    · refine (integral_mono ((M i).mul (M j)).i (integrable_const (B*B)) fun w => (le_abs_self _).trans ?_).trans (by simp)
      --> w : Om  ⊢ |Y i w * Y j w| ≤ B * B
      grw [abs_mul, b, b]
    --> h : j ∉ nb i 200  ⊢ ∫ (a : Om), Y i a * Y j a ∂mu ≤ 0
    let G (i) (v : ↥(nb i 100 ×ˢ range 4) → ℝ) := Y i (Function.updateFinset 0 _ v)
    have e (i) : G i ∘ (fun (w : Om) a => w a) = Y i := funext fun w => l _ _ _ fun a ha => by simp only [Function.updateFinset, dif_pos ha]
    have I : iIndepFun (fun (a : Ix) (w : Om) => w a) mu := iIndepFun_infinitePi (X := fun _ x => x) fun _ => measurable_id
    have := (I.indepFun_finset (nb i 100 ×ˢ range 4) (nb j 100 ×ˢ range 4) (by
      --> ⊢ Disjoint (nb i 100 ×ˢ range 4) (nb j 100 ×ˢ range 4)
      rw [disjoint_left]; intro a; simp only [nb, mem_product, mem_Icc] at h ⊢; omega) measurable_pi_apply).comp (φ := G i) (ψ := G j) ((m i).comp measurable_updateFinset) ((m j).comp measurable_updateFinset)
    --> this : (G i ∘ fun a i_1 => a ↑i_1) ⟂ᵢ[mu] G j ∘ fun a i => a ↑i
    rw [e, e] at this
    --> this : Y i ⟂ᵢ[mu] Y j
    rw [this.integral_fun_mul_eq_mul_integral (M i).i.1 (M j).i.1, z, zero_mul]
  --> ⊢ (∑ i_1 ∈ A, if i_1 ∈ nb i 200 then B * B else 0) ≤ 160801 * (B * B)
  · rw [sum_ite_mem, sum_const, nsmul_eq_mul]
    --> ⊢ ↑(#(A ∩ nb i 200)) * (B * B) ≤ 160801 * (B * B)
    grw [inter_subset_right]
    --> ⊢ ↑(#(nb i 200)) * (B * B) ≤ 160801 * (B * B)
    have e (x : ℤ) : x+200+1-(x-200) = 401 := by ring
    simp [nb, e]
end Up
end
end

/-! ## U2: antisymmetrisation, and wavefunctions from random configurations -/
section
open Finset MeasureTheory
noncomputable section
namespace Up
open Lo
variable {N : ℕ}
def en (V : Conf N → ℝ) (ψ : Conf N → ℝ) (x : Conf N) : ℝ := 1/2 * ∑ i, ∑ k, fderiv ℝ ψ x (ee i k)^2 + V x * ψ x^2
lemma en_I {ψ : Conf N → ℝ} (c : ContDiff ℝ 1 ψ) (s : HasCompactSupport ψ) (E) : HasI (en (fun x => potential x - E) ψ) (energy potential ψ - E * ∫ x, ψ x^2) := by
  have I1 : HasI (fun x => ψ x^2) _ := ⟨by simp only [sq]; exact (c.continuous.mul c.continuous).integrable_of_hasCompactSupport s.mul_left, rfl⟩
  --> I1 : HasI (fun x => ψ x ^ 2) (∫ (x : Conf N), (fun x => ψ x ^ 2) x)
  have I3 : HasI (fun x => ∑ i, ∑ k, fderiv ℝ ψ x (ee i k)^2) _ := ⟨integrable_finset_sum _ fun _ _ => integrable_finset_sum _ fun _ _ => kin_int c s _, rfl⟩
  --> I3 : HasI (fun x => ∑ i, ∑ k, (fderiv ℝ ψ x) (ee i k) ^ 2) (∫ (x : Conf N), (fun x => ∑ i, ∑ k, (fderiv ℝ ψ x) (ee i k) ^ 2) x)
  have I4 : HasI (fun x => potential x * ψ x^2) _ := ⟨by
    --> ⊢ Integrable (fun x => potential x * ψ x ^ 2) volume
    simp only [potential, sum_mul, sq]
    --> ⊢ Integrable (fun x => ∑ x_1, ∑ i < x_1, pair ‖x x_1 - x i‖ * (ψ x * ψ x)) volume
    exact integrable_finset_sum _ fun _ _ => integrable_finset_sum _ fun _ h => pair_int (mem_Iio.1 h).ne (c.continuous.mul c.continuous) s.mul_left, rfl⟩
  --> I4 : HasI (fun x => potential x * ψ x ^ 2) (∫ (x : Fin N → Space), (fun x => potential x * ψ x ^ 2) x)
  exact (((I3.mul (1/2)).add I4).add (I1.mul (-E))).congr (fun _ => by unfold en; ring) (by unfold energy kinetic ee; /-> ⊢ ((1 / 2 * ∫ (x : Fin N → Space), ∑ i, ∑ k, (fderiv ℝ ψ x) (Pi.single i (EuclideanSpace.single k 1)) ^ 2) + ∫ (x : Fin N → Space), potential x * ψ x ^ 2) - E * ∫ (x : Conf N), ψ x ^ 2 = ((1 / 2 * ∫ (x : Conf N), (fun x => ∑ i, ∑ k, (fderiv ℝ ψ x) (Pi.single i (EuclideanSpace.single k 1)) ^ 2) x) + ∫ (x : Fin N → Space), (fun x => potential x * ψ x ^ 2) x) + -E * ∫ (x : Conf N), (fun x => ψ x ^ 2) x -/ ring)
lemma pot2 (x : Conf N) : potential x = (∑ i, ∑ j ∈ univ.erase i, pair ‖x i - x j‖)/2 := by
  simp only [offd, potential, sum_div]
  --> ⊢ ∑ i, ∑ j < i, pair ‖x i - x j‖ = ∑ x_1, ∑ i < x_1, (pair ‖x x_1 - x i‖ + pair ‖x i - x x_1‖) / 2
  exact sum_congr rfl fun i _ => sum_congr rfl fun j _ => by rw [norm_sub_rev]; /-> i : Fin N;  x✝¹ : i ∈ univ;  j : Fin N;  x✝ : j ∈ Iio i  ⊢ pair ‖x j - x i‖ = (pair ‖x j - x i‖ + pair ‖x j - x i‖) / 2 -/ ring
def LB (N up : ℕ) (S : Space) (E : ℝ) : Prop := ∀ ψ, IsState N up ψ → Function.support ψ ⊆ _root_.box N S → E ≤ energy potential ψ
lemma LB.hom {up S E} (H : LB N up S E) {ψ : Conf N → ℝ} (c : ContDiff ℝ (⊤:ℕ∞) ψ) (s : HasCompactSupport ψ) (b : Function.support ψ ⊆ _root_.box N S)
    (a : ∀ i j : Fin N, i ≠ j → (i.val < up ↔ j.val < up) → ∀ x, ψ (x ∘ Equiv.swap i j) = -ψ x) : 0 ≤ ∫ x, en (fun x => potential x - E) ψ x := by
  by_cases z : ψ = 0
  --> z : ψ = 0
  · simp [z, en]
  --> z : ¬ψ = 0
  obtain ⟨y, hy⟩ := Function.ne_iff.1 z
  --> y : Conf N;  hy : ψ y ≠ 0 y
  have p : 0 < ∫ x, ψ x^2 := by
    simp only [sq]; /-> ⊢ 0 < ∫ (x : Conf N), ψ x * ψ x -/ exact (c.continuous.mul c.continuous).integral_pos_of_hasCompactSupport_nonneg_nonzero s.mul_left (fun _ => mul_self_nonneg _) (mul_ne_zero hy hy)
  obtain ⟨k, k0, hk⟩ : ∃ k > 0, k^2 * ∫ x, ψ x^2 = 1 := ⟨(√(∫ x, ψ x^2))⁻¹, by positivity, by simp [p.le, p.ne']⟩
  have n : ∫ x, (k*ψ x)^2 = 1 := by simpa only [mul_pow, integral_const_mul]
  have c' := (contDiff_const (c := k)).mul c
  --> c' : ContDiff ℝ ↑⊤ fun x => k * ψ x
  have h := H _ ⟨c', s.mul_left, fun i j e l x => by simp [a i j e l], n⟩ fun x hx => b (right_ne_zero_of_mul hx)
  --> h : E ≤ energy potential fun x => k * ψ x
  have e := (en_I (c'.of_le (by simp)) s.mul_left E).2
  --> e : ∫ (x : Conf N), en (fun x => potential x - E) (fun x => k * ψ x) x = (energy potential fun x => k * ψ x) - E * ∫ (x : Conf N), (k * ψ x) ^ 2
  have f (V x) : en V (fun x => k*ψ x) x = k^2 * en V ψ x := by
    simp [en, fderiv_const_mul (c.differentiable (by simp) x), mul_pow, ← mul_sum, -Fin.sum_univ_two]; /-> ⊢ 2⁻¹ * (k ^ 2 * ∑ i, ∑ i_1, (fderiv ℝ ψ x) (ee i i_1) ^ 2) + V x * (k ^ 2 * ψ x ^ 2) = k ^ 2 * (2⁻¹ * ∑ i, ∑ k, (fderiv ℝ ψ x) (ee i k) ^ 2 + V x * ψ x ^ 2) -/ ring
  simp only [f, integral_const_mul, n] at e
  --> e : k ^ 2 * ∫ (a : Conf N), en (fun x => potential x - E) ψ a = (energy potential fun x => k * ψ x) - E * 1
  exact nonneg_of_mul_nonneg_right (by linarith) (pow_pos k0 2)
def Fund (up : ℕ) (D : Set (Conf N)) : Prop := ∀ x ∈ D, ∀ σ : Equiv.Perm (Fin N), (∀ i, (σ i).val < up ↔ i.val < up) → x ∘ σ ∈ D → σ = 1
lemma LB.anti {up S E} (H : LB N up S E) {D} (hD : Fund up D) (b : D ⊆ _root_.box N S) {ψ : Conf N → ℝ} (c : ContDiff ℝ (⊤:ℕ∞) ψ) (s : HasCompactSupport ψ)
    (t : tsupport ψ ⊆ D) : 0 ≤ ∫ x, en (fun x => potential x - E) ψ x := by
  let G : Finset (Equiv.Perm (Fin N)) := {σ | ∀ i, (σ i).val < up ↔ i.val < up}
  have mG (σ) : σ ∈ G ↔ ∀ i, (σ i).val < up ↔ i.val < up := by simp [G]
  let L (σ : Equiv.Perm (Fin N)) : Conf N ≃L[ℝ] Conf N := (LinearEquiv.funCongrLeft ℝ Space σ).toContinuousLinearEquiv
  let g (σ : Equiv.Perm (Fin N)) : ℝ := (σ.sign : ℤ)
  have g2 (σ) : g σ^2 = 1 := by rcases Int.units_eq_one_or σ.sign with h | h <;> simp [g, h]
  have key (f : Equiv.Perm (Fin N) → Conf N → ℝ) (hf : ∀ σ x, f σ x ≠ 0 → x ∈ D) (x : Conf N) : (∑ σ ∈ G, g σ * f σ (x ∘ σ))^2 = ∑ σ ∈ G, f σ (x ∘ σ)^2 := by
    rw [sq, sum_mul_sum]
    --> ⊢ ∑ i ∈ G, ∑ j ∈ G, g i * f i (x ∘ ⇑i) * (g j * f j (x ∘ ⇑j)) = ∑ σ ∈ G, f σ (x ∘ ⇑σ) ^ 2
    refine sum_congr rfl fun σ h => (sum_eq_single_of_mem σ h fun τ k n => ?_).trans (by rw [← sq, mul_pow, g2, one_mul])
    --> σ : Equiv.Perm (Fin N);  h : σ ∈ G;  τ : Equiv.Perm (Fin N);  k : τ ∈ G;  n : τ ≠ σ
    --> ⊢ g σ * f σ (x ∘ ⇑σ) * (g τ * f τ (x ∘ ⇑τ)) = 0
    contrapose! n
    --> n : g σ * f σ (x ∘ ⇑σ) * (g τ * f τ (x ∘ ⇑τ)) ≠ 0  ⊢ τ = σ
    simp only [mul_ne_zero_iff] at n
    --> n : (g σ ≠ 0 ∧ f σ (x ∘ ⇑σ) ≠ 0) ∧ g τ ≠ 0 ∧ f τ (x ∘ ⇑τ) ≠ 0
    exact (inv_mul_eq_one.1 (hD _ (hf _ _ n.1.2) (σ⁻¹*τ) (fun i => by rw [← (mG _).1 h]; simp [(mG _).1 k]) (by simpa [Function.comp_def] using hf _ _ n.2.2))).symm
  have := H.hom (ψ := fun x => ∑ σ ∈ G, g σ * ψ (x ∘ σ)) (ContDiff.sum fun σ _ => contDiff_const.mul (c.comp (L σ).contDiff)) ?_ (fun x hx => ?_) fun i j n e x => ?_
  --> this : 0 ≤ ∫ (x : Conf N), en (fun x => potential x - E) (fun x => ∑ σ ∈ G, g σ * ψ (x ∘ ⇑σ)) x
  · have d (x : Conf N) (i k) : fderiv ℝ (fun x : Conf N => ∑ σ ∈ G, g σ * ψ (x ∘ σ)) x (ee i k) = ∑ σ ∈ G, g σ * fderiv ℝ ψ (x ∘ σ) (ee (σ.symm i) k) := by
      erw [(HasFDerivAt.fun_sum fun σ (_ : σ ∈ G) => ((c.differentiable (by simp) _).hasFDerivAt.comp x (L σ).hasFDerivAt).const_mul (g σ)).fderiv, ContinuousLinearMap.sum_apply]
      --> ⊢ ∑ i_1 ∈ G, (g i_1 • fderiv ℝ ψ ((L i_1) x) ∘SL ↑(L i_1)) (ee i k) = …
      refine sum_congr rfl fun σ _ => congrArg (fun v => g σ * fderiv ℝ ψ (x ∘ σ) v) (show ee i k ∘ σ = _ from ?_)
      --> σ : Equiv.Perm (Fin N);  x✝ : σ ∈ G  ⊢ ee i k ∘ ⇑σ = ee ((Equiv.symm σ) i) k
      ext j l; /-> j : Fin N;  l : Fin 2  ⊢ ((ee i k ∘ ⇑σ) j).ofLp l = (ee ((Equiv.symm σ) i) k j).ofLp l -/ simp [ee_apply, Equiv.eq_symm_apply]
    have e (x) : en (fun x => potential x - E) (fun x => ∑ σ ∈ G, g σ * ψ (x ∘ σ)) x = ∑ σ ∈ G, en (fun x => potential x - E) ψ (x ∘ σ) := by
      have p (σ : Equiv.Perm (Fin N)) : potential (x ∘ σ) = potential x := by
        rw [pot2, pot2]; congr 1
        --> ⊢ ∑ i, ∑ j ∈ univ.erase i, pair ‖(x ∘ ⇑σ) i - (x ∘ ⇑σ) j‖ = ∑ i, ∑ j ∈ univ.erase i, pair ‖x i - x j‖
        exact Fintype.sum_equiv σ _ _ fun i => sum_equiv σ (by simp) fun _ _ => rfl
      have k2 (i k) := key (fun σ x => fderiv ℝ ψ x (ee (σ.symm i) k)) (fun σ x h => t (support_fderiv_subset ℝ fun e => h (by simp [e]))) x
      --> k2 : ∀ (i : Fin N) (k : Fin 2), (∑ σ ∈ G, g σ * (fderiv ℝ ψ (x ∘ ⇑σ)) (ee ((Equiv.symm σ) i) k)) ^ 2 = ∑ σ ∈ G, (fderiv ℝ ψ (x ∘ ⇑σ)) (ee ((Equiv.symm σ) i) k) ^ 2
      simp only [en, d, k2, key (fun _ => ψ) (fun _ _ h => t (subset_tsupport _ h)), p, sum_add_distrib, ← mul_sum, sum_comm (s := univ) (t := G)]
      --> ⊢ 1 / 2 * ∑ y ∈ G, ∑ x_1, ∑ x_2, (fderiv ℝ ψ (x ∘ ⇑y)) (ee ((Equiv.symm y) x_1) x_2) ^ 2 + (potential x - E) * ∑ σ ∈ G, ψ (x ∘ ⇑σ) ^ 2 = 1 / 2 * ∑ i ∈ G, ∑ i_1, ∑ k, (fderiv ℝ ψ (x ∘ ⇑i)) (ee i_1 k) ^ 2 + (potential x - E) * ∑ σ ∈ G, ψ (x ∘ ⇑σ) ^ 2
      congr 2
      --> ⊢ ∑ y ∈ G, ∑ x_1, ∑ x_2, (fderiv ℝ ψ (x ∘ ⇑y)) (ee ((Equiv.symm y) x_1) x_2) ^ 2 = ∑ i ∈ G, ∑ i_1, ∑ k, (fderiv ℝ ψ (x ∘ ⇑i)) (ee i_1 k) ^ 2
      exact sum_congr rfl fun σ _ => Fintype.sum_equiv σ.symm _ _ fun _ => rfl
    have I (σ : Equiv.Perm (Fin N)) {f : Conf N → ℝ} (h : Integrable f) : HasI (fun x : Conf N => f (x ∘ σ)) (∫ x, f x) :=
      have m := (volume_measurePreserving_piCongrLeft (fun _ => Space) σ).symm
      ⟨m.integrable_comp_of_integrable h, m.integral_comp' f⟩
    simp only [e] at this
    --> this : 0 ≤ ∫ (x : Conf N), ∑ σ ∈ G, en (fun x => potential x - E) ψ (x ∘ ⇑σ)
    rw [(HasI.sum fun σ _ => I σ (en_I (c.of_le (by simp)) s E).1).2, sum_const, nsmul_eq_mul] at this
    --> this : 0 ≤ ↑(#G) * ∫ (x : Conf N), en (fun x => potential x - E) ψ x
    exact nonneg_of_mul_nonneg_right this (Nat.cast_pos.2 (card_pos.2 ⟨1, by simp [mG]⟩))
  --> ⊢ HasCompactSupport fun x => ∑ σ ∈ G, g σ * ψ (x ∘ ⇑σ)
  · rw [← Finset.sum_fn]; /-> ⊢ HasCompactSupport (∑ c ∈ G, fun x => g c * ψ (x ∘ ⇑c)) -/ exact sum_induction _ HasCompactSupport (fun _ _ => .add) .zero fun σ _ => (s.comp_homeomorph (L σ).toHomeomorph).mul_left
  --> x : Conf N;  hx : x ∈ Function.support fun x => ∑ σ ∈ G, g σ * ψ (x ∘ ⇑σ)  ⊢ x ∈ _root_.box N S
  · obtain ⟨σ, -, h⟩ := exists_ne_zero_of_sum_ne_zero hx
    --> σ : Equiv.Perm (Fin N);  h : g σ * ψ (x ∘ ⇑σ) ≠ 0
    intro i k; /-> i : Fin N;  k : Fin 2  ⊢ (x i).ofLp k ∈ Set.Icc 0 (S.ofLp k) -/ simpa using b (t (subset_tsupport ψ (right_ne_zero_of_mul h))) (σ.symm i) k
  --> i j : Fin N;  n : i ≠ j;  e : ↑i < up ↔ ↑j < up;  x : Fin N → Space
  --> ⊢ ∑ σ ∈ G, g σ * ψ ((x ∘ ⇑(Equiv.swap i j)) ∘ ⇑σ) = -∑ σ ∈ G, g σ * ψ (x ∘ ⇑σ)
  · rw [← sum_neg_distrib]
    --> ⊢ ∑ σ ∈ G, g σ * ψ ((x ∘ ⇑(Equiv.swap i j)) ∘ ⇑σ) = ∑ x_1 ∈ G, -(g x_1 * ψ (x ∘ ⇑x_1))
    have w (k) : (Equiv.swap i j k).val < up ↔ k.val < up := by rw [Equiv.swap_apply_def]; /-> ⊢ ↑(if k = i then j else if k = j then i else k) < up ↔ ↑k < up -/ split_ifs <;> subst_vars <;> simp [e]
    exact sum_equiv (Equiv.mulLeft (Equiv.swap i j)) (by simp [mG, w]) fun σ _ => by simp [g, n, Function.comp_assoc]
lemma cs_int {f g : Om → ℝ} (a : Mo f) (b : Mo g) : (∫ w, f w * g w ∂mu)^2 ≤ (∫ w, f w^2 ∂mu) * ∫ w, g w^2 ∂mu := by
  have := discrim_le_zero (a := ∫ w, f w^2 ∂mu) (b := 2*∫ w, f w * g w ∂mu) (c := ∫ w, g w^2 ∂mu) fun t => by
    --> t : ℝ
    --> ⊢ 0 ≤ (∫ (w : Om), f w ^ 2 ∂mu) * (t * t) + (2 * ∫ (w : Om), f w * g w ∂mu) * t + ∫ (w : Om), g w ^ 2 ∂mu
    have i := a.sq.i.mul_const (t*t)
    --> i : Integrable (fun x => f x ^ 2 * (t * t)) mu
    have j := ((a.mul b).i.const_mul 2).mul_const t
    --> j : Integrable (fun x => 2 * (f x * g x) * t) mu
    rw [← integral_const_mul, ← integral_mul_const, ← integral_mul_const, ← integral_add i j, ← integral_add (i.fun_add j) b.sq.i]
    --> ⊢ 0 ≤ ∫ (a : Om), f a ^ 2 * (t * t) + 2 * (f a * g a) * t + g a ^ 2 ∂mu
    exact integral_nonneg fun w => (sq_nonneg (f w*t+g w)).trans_eq (by ring)
  --> this : discrim (∫ (w : Om), f w ^ 2 ∂mu) (2 * ∫ (w : Om), f w * g w ∂mu) (∫ (w : Om), g w ^ 2 ∂mu) ≤ 0
  unfold discrim at this; /-> this : (2 * ∫ (w : Om), f w * g w ∂mu) ^ 2 - (4 * ∫ (w : Om), f w ^ 2 ∂mu) * ∫ (w : Om), g w ^ 2 ∂mu ≤ 0 -/ linarith
lemma smear_I {X : Om → Conf N} (m : Measurable X) {f : Om → ℝ} (i : Integrable f mu) {b : Conf N → ℝ} (c : Continuous b) (h : HasI b 1) :
    HasI (fun x => ∫ w, f w * b (x - X w) ∂mu) (∫ w, f w ∂mu) := by
  have I : Integrable (Function.uncurry fun w x => f w * b (x - X w)) (mu.prod volume) := by
    refine (integrable_prod_iff (i.1.comp_fst.mul (Measurable.aestronglyMeasurable (f := fun p : Om × Conf N => b (p.2 - X p.1)) (by fun_prop)))).2 ⟨.of_forall fun w => (h.1.comp_sub_right (X w)).const_mul (f w), ?_⟩
    --> ⊢ Integrable (fun x => ∫ (y : Conf N), ‖((fun z => f z.1) * fun p => b (p.2 - X p.1)) (x, y)‖ ∂volume) mu
    simp only [Pi.mul_apply, norm_mul, integral_const_mul, integral_sub_right_eq_self (fun x => ‖b x‖)]
    --> ⊢ Integrable (fun x => ‖f x‖ * ∫ (x : Conf N), ‖b x‖ ∂volume) mu
    exact i.norm.mul_const _
  refine ⟨I.integral_prod_right, ?_⟩
  --> ⊢ ∫ (x : Conf N), (fun x => ∫ (w : Om), f w * b (x - X w) ∂mu) x = ∫ (w : Om), f w ∂mu
  simp [← integral_integral_swap I, integral_const_mul, integral_sub_right_eq_self b, h.2]
open Convolution in
lemma smear_D {X : Om → Conf N} (m : Measurable X) {f : Om → ℝ} (i : Mo f) (p : ∀ w, 0 ≤ f w) {b : Conf N → ℝ} (c : ContDiff ℝ (⊤:ℕ∞) b) (s : HasCompactSupport b) :
    ContDiff ℝ (⊤:ℕ∞) (fun x => ∫ w, f w * b (x - X w) ∂mu) ∧ ∀ x e, fderiv ℝ (fun x => ∫ w, f w * b (x - X w) ∂mu) x e = ∫ w, f w * fderiv ℝ b (x - X w) e ∂mu := by
  have := isFiniteMeasure_withDensity_ofReal i.i.2
  --> this : IsFiniteMeasure (mu.withDensity fun x => ENNReal.ofReal (f x))
  let ν := (mu.withDensity fun w => .ofReal (f w)).map X
  have e {b : Conf N → ℝ} (c : Continuous b) (x) : ∫ w, f w * b (x - X w) ∂mu = ((fun _ => (1:ℝ)) ⋆[ContinuousLinearMap.mul ℝ ℝ, ν] b) x := by
    rw [convolution_mul, integral_map m.aemeasurable (by fun_prop), integral_withDensity_eq_integral_toReal_smul i.m.ennreal_ofReal (by simp)]
    --> ⊢ ∫ (w : Om), f w * b (x - X w) ∂mu = ∫ (x_1 : Om), (ENNReal.ofReal (f x_1)).toReal • (1 * b (x - X x_1)) ∂mu
    simp [p]
  --> e : ∀ {b : Conf N → ℝ}, Continuous b → ∀ (x : Conf N), ∫ (w : Om), f w * b (x - X w) ∂mu = ((fun x => 1) ⋆[ContinuousLinearMap.mul ℝ ℝ, ν] b) x
  have l : LocallyIntegrable (fun _ => (1:ℝ)) ν := locallyIntegrable_const _
  --> l : LocallyIntegrable (fun x => 1) ν
  have d := c.continuous_fderiv (by simp)
  --> d : Continuous (fderiv ℝ b)
  refine ⟨by simp only [e c.continuous]; exact s.contDiff_convolution_right _ l c, fun x v => ?_⟩
  --> x v : Conf N
  --> ⊢ (fderiv ℝ (fun x => ∫ (w : Om), f w * b (x - X w) ∂mu) x) v = ∫ (w : Om), f w * (fderiv ℝ b (x - X w)) v ∂mu
  obtain ⟨B, hB⟩ := d.bounded_above_of_compact_support (s.fderiv ℝ)
  --> B : ℝ;  hB : ∀ (x : Conf N), ‖fderiv ℝ b x‖ ≤ B
  have a (x) := (i.mul (.test (X := fun w => x - X w) (by fun_prop) c.continuous s)).i
  --> a : ∀ (x : Conf N), Integrable (fun w => f w * b (x - X w)) mu
  have k : Integrable (fun w => f w • fderiv ℝ b (x - X w)) mu :=
    i.i.smul_bdd B (d.comp_aestronglyMeasurable (m.const_sub x).aestronglyMeasurable) (.of_forall fun _ => hB _)
  have := hasFDerivAt_integral_of_dominated_of_fderiv_le (F := fun x w => f w * b (x - X w)) (F' := fun x w => f w • fderiv ℝ b (x - X w)) (x₀ := x) Filter.univ_mem (.of_forall fun x => (a x).1) (a x) k.1
    (.of_forall fun w x _ => by grw [norm_smul, hB]) (i.i.norm.mul_const B)
    (.of_forall fun w x _ => ((hasFDerivAt_comp_sub (X w)).2 (c.differentiable (by simp) _).hasFDerivAt).const_mul (f w))
  --> this : HasFDerivAt (fun x => ∫ (a : Om), f a * b (x - X a) ∂mu) (∫ (a : Om), f a • fderiv ℝ b (x - X a) ∂mu) x
  rw [this.fderiv, ContinuousLinearMap.integral_apply k]; /-> ⊢ ∫ (x_1 : Om), (f x_1 • fderiv ℝ b (x - X x_1)) v ∂mu = ∫ (w : Om), f w * (fderiv ℝ b (x - X w)) v ∂mu -/ rfl
lemma sqrt_state {P V : Conf N → ℝ} {K : Fin N → Fin 2 → Conf N → ℝ} (c : ContDiff ℝ (⊤:ℕ∞) P) (s : HasCompactSupport P) (p : ∀ x, 0 ≤ P x) (v : Continuous V)
    (k0 : ∀ i k x, 0 ≤ K i k x) (h : ∀ i k x, fderiv ℝ P x (ee i k)^2 ≤ 4 * P x * K i k x) {T} (I : HasI (fun x => 1/2 * ∑ i, ∑ k, K i k x) T) (n : T + ∫ x, V x * P x < 0) :
    ∃ ψ, ContDiff ℝ (⊤:ℕ∞) ψ ∧ HasCompactSupport ψ ∧ tsupport ψ ⊆ tsupport P ∧ ∫ x, en V ψ x < 0 := by
  let ψ (d : ℝ) (x) := √(P x + d) - √d
  have z (d x) (h : P x = 0) : ψ d x = 0 := by simp [ψ, h]
  have cP := c.continuous
  --> cP : Continuous P
  have C : Continuous fun d => ∫ x, V x * ψ d x^2 := continuousOn_univ.1 (continuousOn_integral_of_compact_support s (Continuous.continuousOn (by fun_prop)) fun d x _ h => by
    --> d : ℝ;  x : Conf N;  x✝ : d ∈ Set.univ;  h : x ∉ tsupport P  ⊢ V x * ψ d x ^ 2 = 0
    simp [z d x (image_eq_zero_of_notMem_tsupport h)])
  obtain ⟨d, d0, hd⟩ := ((C.tendsto 0).eventually_lt_const (u := -T) (by simp [ψ, p]; linarith)).exists_gt
  --> d : ℝ;  d0 : 0 < d;  hd : ∫ (x : Conf N), V x * ψ d x ^ 2 < -T
  have q (x) : 0 < P x + d := add_pos_of_nonneg_of_pos (p x) d0
  have c' : ContDiff ℝ (⊤:ℕ∞) (ψ d) := ((c.add contDiff_const).sqrt fun x => (q x).ne').sub contDiff_const
  have u : Function.support (ψ d) ⊆ Function.support P := fun x => mt (z d x)
  refine ⟨ψ d, c', s.mono u, closure_mono u, ?_⟩
  --> ⊢ ∫ (x : Conf N), en V (ψ d) x < 0
  have J : Integrable fun x => V x * ψ d x^2 := by
    simp only [sq]; /-> ⊢ Integrable (fun x => V x * (ψ d x * ψ d x)) volume -/ exact Continuous.integrable_of_hasCompactSupport (by fun_prop) (s.mono u).mul_left.mul_left
  refine (HasI.le ⟨.add (.const_mul (integrable_finset_sum _ fun _ _ => integrable_finset_sum _ fun _ _ => kin_int (c'.of_le (by simp)) (s.mono u) _) _) J, rfl⟩ (I.add ⟨J, rfl⟩) (f := en V (ψ d)) (.of_forall fun x => ?_)).trans_lt (by linarith)
  --> x : Conf N  ⊢ en V (ψ d) x ≤ (fun x => 1 / 2 * ∑ i, ∑ k, K i k x + V x * ψ d x ^ 2) x
  unfold en; beta_reduce; gcongr with i _ k
  --> i : Fin N;  a✝¹ : i ∈ univ;  k : Fin 2;  a✝ : k ∈ univ  ⊢ (fderiv ℝ (ψ d) x) (ee i k) ^ 2 ≤ K i k x
  rw [HasFDerivAt.fderiv (f := ψ d) ((((c.differentiable (by simp) x).hasFDerivAt.add_const d).sqrt (q x).ne').sub_const (√d))]
  --> ⊢ ((1 / (2 * √(P x + d))) • fderiv ℝ P x) (ee i k) ^ 2 ≤ K i k x
  simp only [ContinuousLinearMap.smul_apply, smul_eq_mul, mul_pow, div_pow, Real.sq_sqrt (q x).le]
  --> ⊢ 1 ^ 2 / (2 ^ 2 * (P x + d)) * (fderiv ℝ P x) (ee i k) ^ 2 ≤ K i k x
  rw [div_mul_eq_mul_div, div_le_iff₀ (by linarith [q x])]
  --> ⊢ 1 ^ 2 * (fderiv ℝ P x) (ee i k) ^ 2 ≤ K i k x * (2 ^ 2 * (P x + d))
  nlinarith only [h i k x, k0 i k x, d0]
theorem realise {X : Om → Conf N} (m : Measurable X) {a : Om → ℝ} {A : Fin N → Fin 2 → Om → ℝ} (ma : Mo a) (mA : ∀ i k, Mo (A i k))
    (sc : ∀ f, ContDiff ℝ 1 f → HasCompactSupport f → ∀ i k, ∫ w, a w^2 * fderiv ℝ f (X w) (ee i k) ∂mu = -2 * ∫ w, a w * A i k w * f (X w) ∂mu)
    {D : Set (Conf N)} (bD : Bornology.IsBounded D) (hD : ∀ w, a w ≠ 0 → Metric.ball (X w) 0.01 ⊆ D) {V : Conf N → ℝ} (v : Continuous V)
    {W : Om → ℝ} (mW : Mo W) (hW : ∀ w, a w ≠ 0 → V (X w) ≤ W w) (n : ∫ w, (1/2 * ∑ i, ∑ k, A i k w^2 + W w * a w^2) ∂mu < 0) :
    ∃ ψ, ContDiff ℝ (⊤:ℕ∞) ψ ∧ HasCompactSupport ψ ∧ tsupport ψ ⊆ D ∧ ∫ x, en V ψ x < 0 := by
  rw [integral_add ((Mo.sum fun i => .sum fun k => (mA i k).sq).i.const_mul _) (mW.mul ma.sq).i, integral_const_mul, integral_finset_sum _ fun i _ => (Mo.sum fun k => (mA i k).sq).i] at n
  --> n : 1 / 2 * ∑ i, ∫ (a : Om), ∑ i_1, A i i_1 a ^ 2 ∂mu + ∫ (a_1 : Om), W a_1 * a a_1 ^ 2 ∂mu < 0
  simp only [integral_finset_sum _ fun k _ => (mA _ k).sq.i] at n
  --> n : 1 / 2 * ∑ x, ∑ i, ∫ (a : Om), A x i a ^ 2 ∂mu + ∫ (a_1 : Om), W a_1 * a a_1 ^ 2 ∂mu < 0
  obtain ⟨ε, ε0, hε⟩ := exists_pos_mul_lt (neg_pos.2 n) (∫ w, a w^2 ∂mu)
  --> ε : ℝ;  ε0 : 0 < ε
  --> hε : (∫ (w : Om), a w ^ 2 ∂mu) * ε < -(1 / 2 * ∑ x, ∑ i, ∫ (a : Om), A x i a ^ 2 ∂mu + ∫ (a_1 : Om), W a_1 * a a_1 ^ 2 ∂mu)
  obtain ⟨δ, δ0, hδ⟩ := Metric.uniformContinuousOn_iff.1 ((bD.isCompact_closure.uniformContinuousOn_of_continuous v.continuousOn).mono subset_closure) ε ε0
  --> δ : ℝ;  δ0 : δ > 0;  hδ : ∀ x ∈ D, ∀ y ∈ D, dist x y < δ → dist (V x) (V y) < ε
  obtain ⟨b, c, s, b1, b2⟩ : ∃ b : Conf N → ℝ, ContDiff ℝ (⊤:ℕ∞) b ∧ HasCompactSupport b ∧ ∫ x, b x^2 = 1 ∧ ∀ x, b x ≠ 0 → ‖x‖ < min δ 0.005 := by
    let f : ContDiffBump (0 : Conf N) := ⟨min δ 0.005/2, min δ 0.005, by positivity, half_lt_self (by positivity)⟩
    have p : 0 < ∫ x, f x^2 := by
      simp only [sq]; /-> ⊢ 0 < ∫ (x : Conf N), ↑f x * ↑f x -/ exact (f.continuous.mul f.continuous).integral_pos_of_hasCompactSupport_nonneg_nonzero (x := 0) f.hasCompactSupport.mul_left (fun _ => mul_self_nonneg _) (by simp [f.one_of_mem_closedBall (Metric.mem_closedBall_self f.rIn_pos.le)])
    refine ⟨fun x => (√(∫ x, f x^2))⁻¹ * f x, contDiff_const.mul f.contDiff, f.hasCompactSupport.mul_left, by simp [mul_pow, integral_const_mul, p.le, p.ne'], fun x h => ?_⟩
    --> x : Conf N;  h : (fun x => (√(∫ (x : Conf N), ↑f x ^ 2))⁻¹ * ↑f x) x ≠ 0
    exact mem_ball_zero_iff.1 (f.support_eq.le (right_ne_zero_of_mul h))
  have s2 : HasCompactSupport fun x => b x^2 := by simp only [sq]; /-> ⊢ HasCompactSupport fun x => b x * b x -/ exact s.mul_left
  have I {f} (h : Mo f) := smear_I m h.i (c.pow 2).continuous ⟨integrable_of_integral_eq_one b1, b1⟩
  --> I : ∀ {f : Om → ℝ}, Mo f → HasI (fun x => ∫ (w : Om), f w * b (x - X w) ^ 2 ∂mu) (∫ (w : Om), f w ∂mu)
  obtain ⟨cP, dP⟩ := smear_D m ma.sq (fun _ => sq_nonneg _) (c.pow 2) s2
  --> cP : ContDiff ℝ ↑⊤ fun x => ∫ (w : Om), a w ^ 2 * b (x - X w) ^ 2 ∂mu
  --> dP : ∀ (x e : Conf N), (fderiv ℝ (fun x => ∫ (w : Om), a w ^ 2 * b (x - X w) ^ 2 ∂mu) x) e = ∫ (w : Om), a w ^ 2 * (fderiv ℝ (fun x => b x ^ 2) (x - X w)) e ∂mu
  have mb (x) : Mo fun w => b (x - X w) := .test (by fun_prop) c.continuous s
  have sP : tsupport (fun x => ∫ w, a w^2 * b (x - X w)^2 ∂mu) ⊆ D := fun x hx => by
    --> x : Conf N;  hx : x ∈ tsupport fun x => ∫ (w : Om), a w ^ 2 * b (x - X w) ^ 2 ∂mu  ⊢ x ∈ D
    obtain ⟨y, hy, d⟩ := Metric.mem_closure_iff.1 hx 0.005 (by norm_num)
    --> y : Conf N;  hy : y ∈ Function.support fun x => ∫ (w : Om), a w ^ 2 * b (x - X w) ^ 2 ∂mu
    --> d : dist x y < 5e-3
    obtain ⟨w, h⟩ := exists_ne_zero_of_integral_ne_zero hy
    --> w : Om;  h : a w ^ 2 * b (y - X w) ^ 2 ≠ 0
    simp at h
    --> h : ¬a w = 0 ∧ ¬b (y - X w) = 0
    have := (lt_min_iff.1 (b2 _ h.2)).2
    --> this : ‖y - X w‖ < 5e-3
    rw [← dist_eq_norm] at this
    --> this : dist y (X w) < 5e-3
    exact hD w h.1 (Metric.mem_ball.2 (by linarith only [this, d, dist_triangle x y (X w)]))
  have kP := Metric.isCompact_of_isClosed_isBounded (isClosed_tsupport _) (bD.subset sP)
  --> kP : IsCompact (tsupport fun x => ∫ (w : Om), a w ^ 2 * b (x - X w) ^ 2 ∂mu)
  refine (sqrt_state cP kP (fun _ => by positivity) v (fun _ _ _ => by positivity) (fun i k x => ?_) ((HasI.sum fun i _ => .sum fun k _ => I (mA i k).sq).mul _) ?_).imp fun ψ h => ⟨h.1, h.2.1, h.2.2.1.trans sP, h.2.2.2⟩
  --> i : Fin N;  k : Fin 2;  x : Conf N
  --> ⊢ (fderiv ℝ (fun x => ∫ (w : Om), a w ^ 2 * b (x - X w) ^ 2 ∂mu) x) (ee i k) ^ 2 ≤ (4 * ∫ (w : Om), a w ^ 2 * b (x - X w) ^ 2 ∂mu) * ∫ (w : Om), A i k w ^ 2 * b (x - X w) ^ 2 ∂mu
  · have e := sc (fun y => b (x-y)^2) (ContDiff.of_le ((c.pow 2).comp (contDiff_const.sub contDiff_id)) (by simp)) (s2.comp_homeomorph (Homeomorph.subLeft x)) i k
    --> e : ∫ (w : Om), a w ^ 2 * (fderiv ℝ (fun y => b (x - y) ^ 2) (X w)) (ee i k) ∂mu = -2 * ∫ (w : Om), a w * A i k w * b (x - X w) ^ 2 ∂mu
    have d (y v) : fderiv ℝ (fun y => b (x-y)^2) y v = -fderiv ℝ (fun y => b y^2) (x-y) v := by
      erw [(((c.pow 2).differentiable (by simp) _).hasFDerivAt.comp y ((hasFDerivAt_id y).const_sub x)).fderiv]; /-> ⊢ (fderiv ℝ (fun x => b x ^ 2) (x - id y) ∘SL (-ContinuousLinearMap.id ℝ (Conf N))) v = … -/ simp
    simp only [d, mul_neg, integral_neg, neg_mul, neg_inj] at e
    --> e : ∫ (a_1 : Om), a a_1 ^ 2 * (fderiv ℝ (fun y => b y ^ 2) (x - X a_1)) (ee i k) ∂mu = 2 * …
    have := cs_int (ma.mul (mb x)) ((mA i k).mul (mb x))
    --> this : (∫ (w : Om), a w * b (x - X w) * (A i k w * b (x - X w)) ∂mu) ^ 2 ≤ (∫ (w : Om), (a w * b (x - X w)) ^ 2 ∂mu) * ∫ (w : Om), (A i k w * b (x - X w)) ^ 2 ∂mu
    simp only [mul_pow, mul_mul_mul_comm (a _) (b _), ← sq] at this
    --> this : (∫ (w : Om), a w * A i k w * b (x - X w) ^ 2 ∂mu) ^ 2 ≤ (∫ (w : Om), a w ^ 2 * b (x - X w) ^ 2 ∂mu) * ∫ (w : Om), A i k w ^ 2 * b (x - X w) ^ 2 ∂mu
    rw [dP, e]; /-> ⊢ (2 * ∫ (w : Om), a w * A i k w * b (x - X w) ^ 2 ∂mu) ^ 2 ≤ … -/ linarith only [this]
  --> ⊢ 1 / 2 * ∑ i, ∑ i_1, ∫ (w : Om), A i i_1 w ^ 2 ∂mu + ∫ (x : Conf N), V x * ∫ (w : Om), a w ^ 2 * b (x - X w) ^ 2 ∂mu < 0
  · have M := (mW.mul ma.sq).add ((Mo.const ε).mul ma.sq)
    --> M : Mo fun w => W w * a w ^ 2 + ε * a w ^ 2
    have := HasI.le ⟨(v.mul cP.continuous).integrable_of_hasCompactSupport (HasCompactSupport.mul_left kP), rfl⟩ (I M) (.of_forall fun x => ?_)
    --> this : ∫ (x : Conf N), (V * fun x => ∫ (w : Om), a w ^ 2 * b (x - X w) ^ 2 ∂mu) x ≤ ∫ (w : Om), W w * a w ^ 2 + ε * a w ^ 2 ∂mu
    · rw [integral_add (mW.mul ma.sq).i (ma.sq.i.const_mul _), integral_const_mul] at this
      --> this : … ≤ ∫ (a_1 : Om), W a_1 * a a_1 ^ 2 ∂mu + ε * ∫ (a_1 : Om), a a_1 ^ 2 ∂mu
      simp only [Pi.mul_apply] at this
      --> this : ∫ (x : Conf N), V x * … ≤ …
      linarith only [this, hε]
    --> x : Conf N
    --> ⊢ (V * fun x => …) x ≤ (fun x => ∫ (w : Om), (W w * a w ^ 2 + ε * a w ^ 2) * b (x - X w) ^ 2 ∂mu) x
    simp only [Pi.mul_apply, ← integral_const_mul]
    --> ⊢ ∫ (a_1 : Om), V x * (a a_1 ^ 2 * b (x - X a_1) ^ 2) ∂mu ≤ …
    refine integral_mono ((ma.sq.mul (mb x).sq).i.const_mul _) (M.mul (mb x).sq).i fun w => ?_
    --> w : Om  ⊢ V x * (a w ^ 2 * b (x - X w) ^ 2) ≤ (W w * a w ^ 2 + ε * a w ^ 2) * b (x - X w) ^ 2
    by_cases h : a w = 0; /-> h : a w = 0 -/ simp [h]
    --> h : ¬a w = 0
    by_cases k : b (x - X w) = 0; /-> k : b (x - X w) = 0 -/ simp [k]
    --> k : ¬b (x - X w) = 0
    have l := lt_min_iff.1 (b2 _ k)
    --> l : ‖x - X w‖ < δ ∧ ‖x - X w‖ < 5e-3
    rw [← dist_eq_norm] at l
    --> l : dist x (X w) < δ ∧ dist x (X w) < 5e-3
    have := (abs_lt.1 (hδ x (hD w h (l.2.trans (by norm_num))) _ (hD w h (Metric.mem_ball_self (by norm_num))) l.1)).2.le
    --> this : V x - V (X w) ≤ ε
    linear_combination (a w * b (x - X w))^2 * (this + hW w h)
end Up
end
end

/-! ## U3: the upper bound from an abstract random crystal -/
section
open Finset MeasureTheory MvPolynomial
noncomputable section
namespace Up
open Lo
def pos (a : ℝ) (i : Site) (b : ℕ) : ℝ := if b = 0 then a * (i.1 + i.2/2) else 82.2724 * i.2
def vs (s : ℝ) : ℝ := 1/√s - 1/√(s+10000)
def ss (Y : Site → ℕ → Po) (i j : Site) : Po := (Y j 0 - Y i 0)^2 + (Y j 1 - Y i 1)^2
structure Tr (a E ε : ℝ) where
  n : ℕ
  (Y S : Site → ℕ → Po)
  D : Site → ℕ → Der
  t : Site → ℕ → Om → ℝ
  t' : Site → ℕ → Der → Om → ℝ
  G : Site → Site → Po
  (J B : Site → Po)
  sc : ∀ i k, Sc (D i k) (S i k)
  dY : ∀ i j, ∀ k < 2, ∀ l < 2, D i k (Y j l) = if j = i ∧ l = k then 1 else 0
  gr : ∀ i e, Gr (t i e) (t' i e)
  loc : ∀ i w v, Agree i w v → ∀ e < n, t i e w = t i e v
  g1 : ∀ i w, (∀ e < n, Real.cos (t i e w) ≠ 0) → |eval w (Y i 0) - pos a i 0| ≤ 94 ∧ |eval w (Y i 1) - pos a i 1| ≤ 82.25 ∧ eval w (Y i 0) + 0.03 ≤ eval w (Y (i+(1,0)) 0)
  g2 : ∀ i j w, i ≠ j → (∀ e < n, Real.cos (t i e w) ≠ 0) → (∀ e < n, Real.cos (t j e w) ≠ 0) → 1 ≤ eval w (ss Y i j) ∧ vs (eval w (ss Y i j)) ≤ eval w (G i j) + eval w (G j i)
  G0 : ∀ i j w, 0 ≤ eval w (G i j)
  hJ : ∀ i w (A : Finset Site), ∑ e ∈ range n, ∑ j ∈ A, ∑ k : Fin 2, t' i e (D j k) w^2 ≤ 2 * eval w (J i)
  hB : ∀ i w, (if ∃ e < n, t i e w ≠ 0 then 1 else 0) ≤ eval w (B i)
  hε : ∀ i, Ex (B i) ≤ ε
  hE : ∀ i (A : Finset Site), (Ex (S i 0^2) + Ex (S i 1^2))/8 + Ex (J i) + ∑ j ∈ A, Ex (G i j) ≤ E
variable {a E ε : ℝ} (T : Tr a E ε) {N : ℕ}
def Dom (a : ℝ) (p : Fin N → Site) : Set (Conf N) := {x | (∀ k, |x k 0 - pos a (p k) 0| ≤ 94.1 ∧ |x k 1 - pos a (p k) 1| ≤ 82.27) ∧
  (∀ k l, (p k).2 = (p l).2 → (p k).1 < (p l).1 → x k 0 < x l 0) ∧ ∀ k l, k ≠ l → 1/2 ≤ ‖x k - x l‖}
lemma fund {up} {p : Fin N → Site} (inj : p.Injective) (sp : ∀ k, (p k).2 % 2 = if k.val < up then 0 else 1) : Fund up (Dom a p) := by
  intro x hx σ hσ hy
  --> x : Conf N;  hx : x ∈ Dom a p;  σ : Equiv.Perm (Fin N);  hσ : ∀ (i : Fin N), ↑(σ i) < up ↔ ↑i < up
  --> hy : x ∘ ⇑σ ∈ Dom a p  ⊢ σ = 1
  have row (k) : (p (σ k)).2 = (p k).2 := by
    have h1 := abs_le.1 (hx.1 (σ k)).2
    --> h1 : -82.27 ≤ (x (σ k)).ofLp 1 - pos a (p (σ k)) 1 ∧ (x (σ k)).ofLp 1 - pos a (p (σ k)) 1 ≤ 82.27
    have h2 := abs_le.1 (hy.1 k).2
    --> h2 : -82.27 ≤ ((x ∘ ⇑σ) k).ofLp 1 - pos a (p k) 1 ∧ ((x ∘ ⇑σ) k).ofLp 1 - pos a (p k) 1 ≤ 82.27
    simp [pos] at h1 h2
    --> h1 : 82.2724 * ↑(p (σ k)).2 ≤ (x (σ k)).ofLp 1 + 82.27 ∧ (x (σ k)).ofLp 1 ≤ 82.27 + 82.2724 * ↑(p (σ k)).2
    --> h2 : 82.2724 * ↑(p k).2 ≤ (x (σ k)).ofLp 1 + 82.27 ∧ (x (σ k)).ofLp 1 ≤ 82.27 + 82.2724 * ↑(p k).2
    have : (p (σ k)).2 < (p k).2+2 ∧ (p k).2 < (p (σ k)).2+2 := by constructor <;> rify <;> linarith
    have : (p (σ k)).2 % 2 = (p k).2 % 2 := by simp only [sp, hσ]
    omega
  by_contra n
  --> n : ¬σ = 1  ⊢ False
  obtain ⟨k, hk, m⟩ := σ.support.exists_min_image (fun k => (p k).1) (by simpa [nonempty_iff_ne_empty])
  --> k : Fin N;  hk : k ∈ σ.support;  m : ∀ x' ∈ σ.support, (p k).1 ≤ (p x').1
  simp only [Equiv.Perm.mem_support] at hk m
  --> hk : σ k ≠ k;  m : ∀ (x' : Fin N), σ x' ≠ x' → (p k).1 ≤ (p x').1
  have lt {y} (hy : y ∈ Dom a p) (l) (n : σ l ≠ l) (e : l ≠ k) (r : (p k).2 = (p l).2) := hy.2.1 k l r ((m l n).lt_of_ne fun h => e (inj (Prod.ext h r)).symm)
  --> lt : ∀ {y : Conf N}, y ∈ Dom a p → ∀ (l : Fin N), σ l ≠ l → l ≠ k → (p k).2 = (p l).2 → (y k).ofLp 0 < (y l).ofLp 0
  have h1 := lt hx (σ k) (by simpa) hk (row k).symm
  --> h1 : (x k).ofLp 0 < (x (σ k)).ofLp 0
  obtain ⟨l, rfl⟩ := σ.surjective k
  --> l : Fin N;  hk : σ (σ l) ≠ σ l;  m : ∀ (x' : Fin N), σ x' ≠ x' → (p (σ l)).1 ≤ (p x').1
  --> lt : ∀ {y : Conf N}, y ∈ Dom a p → ∀ (l_1 : Fin N), σ l_1 ≠ l_1 → l_1 ≠ σ l → (p (σ l)).2 = (p l_1).2 → (y (σ l)).ofLp 0 < (y l_1).ofLp 0
  --> h1 : (x (σ l)).ofLp 0 < (x (σ (σ l))).ofLp 0
  have e : σ l ≠ l := by simpa using hk
  exact h1.asymm (lt hy l e e.symm (row l))
def Fit (a : ℝ) (L : Space) (i : Site) : Prop := 94.1 ≤ pos a i 0 ∧ pos a i 0 + 94.1 ≤ L 0 ∧ 83 ≤ pos a i 1 ∧ pos a i 1 + 83 ≤ L 1
def Tr.e (A : Finset Site) (f : Om → ℝ) (g : Der → Om → ℝ) (w : Om) : ℝ :=
  1/2 * ∑ i ∈ A, ∑ k : Fin 2, (g (T.D i k) w - f w * (eval w (T.S i k)/2))^2 + (∑ i ∈ A, ∑ j ∈ A, eval w (T.G i j)) * f w^2
lemma Mo.sub {f g} (a : Mo f) (b : Mo g) : Mo fun w => f w - g w := by simpa [sub_eq_add_neg] using a.add (b.mul (.const (-1)))
lemma Gr.mA {f g} (h : Gr f g) (D) (S : Po) : Mo fun w => g D w - f w * (eval w S/2) := (h.m' D).sub (h.m.mul ((Mo.ev S).mul (.const 2⁻¹)))
lemma Tr.me (A) {f g} (h : Gr f g) : Mo (T.e A f g) := ((Mo.const _).mul (.sum fun _ => .sum fun _ => (h.mA _ _).sq)).add ((Mo.sum fun _ => .sum fun _ => .ev _).mul h.m.sq)
lemma Tr.sector (ha : 94.9 ≤ a) {up L U} (H : LB N up L U) {A : Finset Site} (fit : ∀ i ∈ A, Fit a L i) {p : Fin N → Site} (inj : p.Injective) (pA : ∀ k, p k ∈ A)
    (sp : ∀ k, (p k).2 % 2 = if k.val < up then 0 else 1) {f g} (h : Gr f g) (gd : ∀ w, f w ≠ 0 → ∀ k, ∀ e < T.n, Real.cos (T.t (p k) e w) ≠ 0) :
    ∫ w, U * f w^2 ∂mu ≤ ∫ w, T.e A f g w ∂mu := by
  by_contra! n
  --> n : ∫ (w : Om), T.e A f g w ∂mu < ∫ (w : Om), U * f w ^ 2 ∂mu  ⊢ False
  let q (i : Fin N) (k : Fin 2) := T.Y (p i) k
  have db : Dom a p ⊆ _root_.box N L := fun x hx i => by
    --> x : Conf N;  hx : x ∈ Dom a p;  i : Fin N  ⊢ ∀ (k : Fin 2), (x i).ofLp k ∈ Set.Icc 0 (L.ofLp k)
    obtain ⟨h1, h2, h3, h4⟩ := fit _ (pA i)
    --> h1 : 94.1 ≤ pos a (p i) 0;  h2 : pos a (p i) 0 + 94.1 ≤ L.ofLp 0;  h3 : 83 ≤ pos a (p i) 1
    --> h4 : pos a (p i) 1 + 83 ≤ L.ofLp 1
    have := hx.1 i
    --> this : |(x i).ofLp 0 - pos a (p i) 0| ≤ 94.1 ∧ |(x i).ofLp 1 - pos a (p i) 1| ≤ 82.27
    simp only [abs_le] at this
    --> this : (-94.1 ≤ (x i).ofLp 0 - pos a (p i) 0 ∧ (x i).ofLp 0 - pos a (p i) 0 ≤ 94.1) ∧ -82.27 ≤ (x i).ofLp 1 - pos a (p i) 1 ∧ (x i).ofLp 1 - pos a (p i) 1 ≤ 82.27
    refine Fin.forall_fin_two.2 ⟨⟨?_, ?_⟩, ?_, ?_⟩ <;> linarith only [h1, h2, h3, h4, this]
  have bd : Bornology.IsBounded (Dom a p) := isBounded_iff_forall_norm_le.2 ⟨‖L‖, fun x hx => (pi_norm_le_iff_of_nonneg (norm_nonneg _)).2 fun i => by
    --> x : Conf N;  hx : x ∈ Dom a p;  i : Fin N  ⊢ ‖x i‖ ≤ ‖L‖
    rw [← sq_le_sq₀ (norm_nonneg _) (norm_nonneg _), norm2, norm2]
    --> ⊢ (x i).ofLp 0 ^ 2 + (x i).ofLp 1 ^ 2 ≤ L.ofLp 0 ^ 2 + L.ofLp 1 ^ 2
    obtain ⟨_, _⟩ := db hx i 0; obtain ⟨_, _⟩ := db hx i 1; /-> left✝¹ : 0 ≤ (x i).ofLp 0;  right✝¹ : (x i).ofLp 0 ≤ L.ofLp 0;  left✝ : 0 ≤ (x i).ofLp 1;  right✝ : (x i).ofLp 1 ≤ L.ofLp 1 -/ gcongr⟩
  have ns (w k l) : eval w (ss T.Y (p k) (p l)) = ‖XX q w k - XX q w l‖^2 := by simp [norm2, ss, XX_apply, q]; /-> ⊢ ((eval w) (T.Y (p l) 0) - (eval w) (T.Y (p k) 0)) ^ 2 + ((eval w) (T.Y (p l) 1) - (eval w) (T.Y (p k) 1)) ^ 2 = ((eval w) (T.Y (p k) 0) - (eval w) (T.Y (p l) 0)) ^ 2 + ((eval w) (T.Y (p k) 1) - (eval w) (T.Y (p l) 1)) ^ 2 -/ ring
  have sl (F : Site → ℝ) (h : ∀ i, 0 ≤ F i) (s : Finset (Fin N)) : ∑ k ∈ s, F (p k) ≤ ∑ i ∈ A, F i := by
    rw [← sum_image inj.injOn]; /-> ⊢ ∑ x ∈ image p s, F x ≤ ∑ i ∈ A, F i -/ exact sum_le_sum_of_subset_of_nonneg (image_subset_iff.2 fun _ _ => pA _) fun _ _ _ => h _
  have cV : Continuous fun r => pair (max r (1/2)) := .sub (.div (by fun_prop) (by fun_prop) fun _ => by positivity) (.div (by fun_prop) (by fun_prop) fun _ => by positivity)
  have := realise (XX_m q) h.m (fun i k => h.mA (T.D (p i) k) (T.S (p i) k)) (fun F c s i k => ?_) bd (fun w z x hx => ?_)
    (V := fun x => ∑ i, ∑ j ∈ Iio i, pair (max ‖x i - x j‖ (1/2)) - U) (.sub (continuous_finset_sum _ fun _ _ => continuous_finset_sum _ fun _ _ => cV.comp' (by fun_prop)) continuous_const)
    (W := fun w => ∑ i ∈ A, ∑ j ∈ A, eval w (T.G i j) - U) ((Mo.sum fun _ => .sum fun _ => .ev _).sub (.const _)) (fun w z => ?_) ?_
  --> this : ∃ ψ, ContDiff ℝ (↑⊤) ψ ∧ HasCompactSupport ψ ∧ tsupport ψ ⊆ Dom a p ∧ ∫ (x : Conf N), en (fun x => ∑ i, ∑ j < i, pair (max ‖x i - x j‖ (1 / 2)) - U) ψ x < 0
  · obtain ⟨ψ, c, s, t, l⟩ := this
    --> ψ : Conf N → ℝ;  c : ContDiff ℝ (↑⊤) ψ;  s : HasCompactSupport ψ;  t : tsupport ψ ⊆ Dom a p
    --> l : ∫ (x : Conf N), en (fun x => ∑ i, ∑ j < i, pair (max ‖x i - x j‖ (1 / 2)) - U) ψ x < 0
    refine l.not_ge ((H.anti (fund inj sp) db c s t).trans_eq (congrArg _ (funext fun x => ?_)))
    --> x : Conf N
    --> ⊢ en (fun x => potential x - U) ψ x = en (fun x => ∑ i, ∑ j < i, pair (max ‖x i - x j‖ (1 / 2)) - U) ψ x
    by_cases z : ψ x = 0; /-> z : ψ x = 0 -/ simp [en, z]
    --> z : ¬ψ x = 0
    unfold en potential; beta_reduce; congr 3
    --> ⊢ ∑ i, ∑ j < i, pair ‖x i - x j‖ = ∑ i, ∑ j < i, pair (max ‖x i - x j‖ (1 / 2))
    exact sum_congr rfl fun i _ => sum_congr rfl fun j hj => by rw [max_eq_left ((t (subset_tsupport _ z)).2.2 i j (mem_Iio.1 hj).ne')]
  --> F : Conf N → ℝ;  c : ContDiff ℝ 1 F;  s : HasCompactSupport F;  i : Fin N;  k : Fin 2
  --> ⊢ ∫ (w : Om), f w ^ 2 * (fderiv ℝ F (XX q w)) (ee i k) ∂mu = -2 * ∫ (w : Om), f w * (g (T.D (p i) ↑k) w - f w * ((eval w) (T.S (p i) ↑k) / 2)) * F (XX q w) ∂mu
  · have G := Gr.test q c s
    --> G : Gr (fun w => F (XX q w)) fun D w => ∑ i, ∑ k, (eval w) (D (q i k)) * (fderiv ℝ F (XX q w)) (ee i k)
    have e := T.sc (p i) k _ _ ((h.mul h).mul G)
    --> e : ∫ (w : Om), (g (T.D (p i) ↑k) w * f w + f w * g (T.D (p i) ↑k) w) * F (XX q w) + f w * f w * ∑ i_1, ∑ k_1, (eval w) ((T.D (p i) ↑k) (q i_1 k_1)) * (fderiv ℝ F (XX q w)) (ee i_1 k_1) ∂mu = ∫ (w : Om), f w * f w * F (XX q w) * (eval w) (T.S (p i) ↑k) ∂mu
    rw [integral_add (((h.mul h).m' _).mul G.m).i ((h.mul h).m.mul (G.m' _)).i, ← eq_sub_iff_add_eq', ← integral_sub (((h.mul h).m.mul G.m).mul (.ev _)).i (((h.mul h).m' _).mul G.m).i] at e
    --> e : ∫ (a_1 : Om), f a_1 * f a_1 * ∑ i_1, ∑ k_1, (eval a_1) ((T.D (p i) ↑k) (q i_1 k_1)) * (fderiv ℝ F (XX q a_1)) (ee i_1 k_1) ∂mu = ∫ (a_1 : Om), f a_1 * f a_1 * F (XX q a_1) * (eval a_1) (T.S (p i) ↑k) - (g (T.D (p i) ↑k) a_1 * f a_1 + f a_1 * g (T.D (p i) ↑k) a_1) * F (XX q a_1) ∂mu
    have d (j l) : T.D (p i) k (q j l) = C (if j = i ∧ l = k then 1 else 0) := by simp [q, T.dY _ _ _ k.2 _ l.2, inj.eq_iff, Fin.val_inj]
    simp only [d, eval_C] at e
    --> e : ∫ (a : Om), f a * f a * ∑ x, ∑ x_1, (if x = i ∧ x_1 = k then 1 else 0) * (fderiv ℝ F (XX q a)) (ee x x_1) ∂mu = …
    simp [ite_and, -Fin.sum_univ_two, ← sq] at e
    --> e : ∫ (a : Om), f a ^ 2 * (fderiv ℝ F (XX q a)) (ee i k) ∂mu = ∫ (a_1 : Om), f a_1 ^ 2 * F (XX q a_1) * (eval a_1) (T.S (p i) ↑k) - … ∂mu
    rw [e, ← integral_const_mul]; congr 1; ext; /-> x✝ : Om  ⊢ f x✝ ^ 2 * F (XX q x✝) * (eval x✝) (T.S (p i) ↑k) - (g (T.D (p i) ↑k) x✝ * f x✝ + f x✝ * g (T.D (p i) ↑k) x✝) * F (XX q x✝) = -2 * (f x✝ * (g (T.D (p i) ↑k) x✝ - f x✝ * ((eval x✝) (T.S (p i) ↑k) / 2)) * F (XX q x✝)) -/ ring
  --> w : Om;  z : f w ≠ 0;  x : Conf N;  hx : x ∈ Metric.ball (XX q w) 1e-2  ⊢ x ∈ Dom a p
  · have d (k) : dist (x k) (XX q w k) < 0.01 := (dist_le_pi_dist ..).trans_lt hx
    have d2 (k l) : |x k l - eval w (T.Y (p k) l)| < 0.01 := by simpa only [XX_apply, Real.dist_eq] using (PiLp.dist_apply_le _ _ l).trans_lt (d k)
    have b (k) := And.intro (T.g1 _ w (gd w z k)) (And.intro (d2 k 0) (d2 k 1))
    --> b : ∀ (k : Fin N), (|(eval w) (T.Y (p k) 0) - pos a (p k) 0| ≤ 94 ∧ |(eval w) (T.Y (p k) 1) - pos a (p k) 1| ≤ 82.25 ∧ (eval w) (T.Y (p k) 0) + 3e-2 ≤ (eval w) (T.Y (p k + (1, 0)) 0)) ∧ |(x k).ofLp 0 - (eval w) (T.Y (p k) ↑0)| < 1e-2 ∧ |(x k).ofLp 1 - (eval w) (T.Y (p k) ↑1)| < 1e-2
    simp only [abs_le, abs_lt, Fin.val_zero, Fin.val_one] at b
    --> b : ∀ (k : Fin N), ((-94 ≤ … ∧ (eval w) (T.Y (p k) 0) - pos a (p k) 0 ≤ 94) ∧ (-82.25 ≤ … ∧ (eval w) (T.Y (p k) 1) - pos a (p k) 1 ≤ 82.25) ∧ …) ∧ (-1e-2 < (x k).ofLp 0 - (eval w) (T.Y (p k) 0) ∧ (x k).ofLp 0 - (eval w) (T.Y (p k) 0) < 1e-2) ∧ -1e-2 < (x k).ofLp 1 - (eval w) (T.Y (p k) 1) ∧ (x k).ofLp 1 - (eval w) (T.Y (p k) 1) < 1e-2
    refine ⟨fun k => ?_, fun k l r c => ?_, fun k l e => ?_⟩
    --> k : Fin N  ⊢ |(x k).ofLp 0 - pos a (p k) 0| ≤ 94.1 ∧ |(x k).ofLp 1 - pos a (p k) 1| ≤ 82.27
    · simp only [abs_le]; /-> ⊢ (-94.1 ≤ (x k).ofLp 0 - pos a (p k) 0 ∧ (x k).ofLp 0 - pos a (p k) 0 ≤ 94.1) ∧ -82.27 ≤ (x k).ofLp 1 - pos a (p k) 1 ∧ (x k).ofLp 1 - pos a (p k) 1 ≤ 82.27 -/ refine ⟨⟨?_, ?_⟩, ?_, ?_⟩ <;> linarith only [b k]
    --> k l : Fin N;  r : (p k).2 = (p l).2;  c : (p k).1 < (p l).1  ⊢ (x k).ofLp 0 < (x l).ofLp 0
    · by_cases e : (p l).1 = (p k).1+1
      --> e : (p l).1 = (p k).1 + 1
      · have := b k
        rw [show p k + (1,0) = p l by ext <;> simp [e, r]] at this
        linarith only [this, b l]
      --> e : ¬(p l).1 = (p k).1 + 1
      have e : ((p k).1:ℝ)+2 ≤ (p l).1 := by norm_cast; /-> ⊢ (p k).1 + 2 ≤ (p l).1 -/ omega
      have : pos a (p k) 0 + 189 ≤ pos a (p l) 0 := by simp [pos, r]; /-> ⊢ a * (↑(p k).1 + ↑(p l).2 / 2) + 189 ≤ a * (↑(p l).1 + ↑(p l).2 / 2) -/ nlinarith only [e, ha]
      linarith only [this, b k, b l]
    --> k l : Fin N;  e : k ≠ l  ⊢ 1 / 2 ≤ ‖x k - x l‖
    · have := (T.g2 _ _ w (inj.ne e) (gd w z k) (gd w z l)).1
      --> this : 1 ≤ (eval w) (ss T.Y (p k) (p l))
      rw [ns, one_le_sq_iff₀ (norm_nonneg _)] at this
      --> this : 1 ≤ ‖XX q w k - XX q w l‖
      rw [← dist_eq_norm] at this ⊢
      --> this : 1 ≤ dist (XX q w k) (XX q w l)  ⊢ 1 / 2 ≤ dist (x k) (x l)
      linarith only [this, d k, d l, dist_triangle4 (XX q w k) (x k) (x l) (XX q w l), dist_comm (x k) (XX q w k)]
  --> w : Om;  z : f w ≠ 0
  --> ⊢ ∑ i, ∑ j < i, pair (max ‖XX q w i - XX q w j‖ (1 / 2)) - U ≤ ∑ i ∈ A, ∑ j ∈ A, (eval w) (T.G i j) - U
  · refine sub_le_sub_right (le_trans ?_ ((sum_le_sum fun k _ => sl _ (T.G0 (p k) · w) (univ.erase k)).trans (sl _ (fun i => sum_nonneg fun j _ => T.G0 i j w) univ))) _
    --> ⊢ ∑ i, ∑ j < i, pair (max ‖XX q w i - XX q w j‖ (1 / 2)) ≤ ∑ i, ∑ k ∈ univ.erase i, (eval w) (T.G (p i) (p k))
    rw [offd]
    --> ⊢ … ≤ ∑ i, ∑ j < i, ((eval w) (T.G (p i) (p j)) + (eval w) (T.G (p j) (p i)))
    refine sum_le_sum fun k _ => sum_le_sum fun l e => ?_
    --> k : Fin N;  x✝ : k ∈ univ;  l : Fin N;  e : l ∈ Iio k
    --> ⊢ pair (max ‖XX q w k - XX q w l‖ (1 / 2)) ≤ (eval w) (T.G (p k) (p l)) + (eval w) (T.G (p l) (p k))
    obtain ⟨h1, h2⟩ := T.g2 _ _ w (inj.ne (mem_Iio.1 e).ne') (gd w z k) (gd w z l)
    --> h1 : 1 ≤ (eval w) (ss T.Y (p k) (p l))
    --> h2 : vs ((eval w) (ss T.Y (p k) (p l))) ≤ (eval w) (T.G (p k) (p l)) + (eval w) (T.G (p l) (p k))
    rw [ns, one_le_sq_iff₀ (norm_nonneg _)] at h1
    --> h1 : 1 ≤ ‖XX q w k - XX q w l‖
    refine le_trans (le_of_eq ?_) h2
    --> ⊢ pair (max ‖XX q w k - XX q w l‖ (1 / 2)) = vs ((eval w) (ss T.Y (p k) (p l)))
    rw [max_eq_left (by linarith only [h1]), ns]; /-> ⊢ pair ‖XX q w k - XX q w l‖ = vs (‖XX q w k - XX q w l‖ ^ 2) -/ norm_num [pair, vs]
  --> ⊢ ∫ (w : Om), 1 / 2 * ∑ i, ∑ k, (g (T.D (p i) ↑k) w - f w * ((eval w) (T.S (p i) ↑k) / 2)) ^ 2 + (∑ i ∈ A, ∑ j ∈ A, (eval w) (T.G i j) - U) * f w ^ 2 ∂mu < 0
  · rw [← sub_neg, ← integral_sub (T.me A h).i (h.m.sq.i.const_mul _)] at n
    --> n : ∫ (a_1 : Om), T.e A f g a_1 - U * f a_1 ^ 2 ∂mu < 0
    refine lt_of_le_of_lt (integral_mono (Mo.i ?_) ((T.me A h).i.sub' (h.m.sq.i.const_mul _)) fun w => ?_) n
    --> ⊢ Mo fun w => …
    · exact ((Mo.const _).mul (.sum fun _ => .sum fun _ => (h.mA _ _).sq)).add (((Mo.sum fun _ => .sum fun _ => .ev _).sub (.const _)).mul h.m.sq)
    --> w : Om  ⊢ … ≤ T.e A f g w - U * f w ^ 2
    have := sl (fun i => ∑ k : Fin 2, (g (T.D i k) w - f w * (eval w (T.S i k)/2))^2) (fun _ => by positivity) univ
    --> this : ∑ k, ∑ k_1, (g (T.D (p k) ↑k_1) w - f w * ((eval w) (T.S (p k) ↑k_1) / 2)) ^ 2 ≤ ∑ i ∈ A, ∑ k, (g (T.D i ↑k) w - f w * ((eval w) (T.S i ↑k) / 2)) ^ 2
    unfold Tr.e; /-> ⊢ … ≤ 1 / 2 * ∑ i ∈ A, ∑ k, (g (T.D i ↑k) w - f w * ((eval w) (T.S i ↑k) / 2)) ^ 2 + (∑ i ∈ A, ∑ j ∈ A, (eval w) (T.G i j)) * f w ^ 2 - U * f w ^ 2 -/ linarith only [this]
lemma pick {n} (s t : Finset Site) (hs : n ≤ #s) (ht : n ≤ #t) (d : Disjoint s t) : ∃ p : Fin (2*n) → Site, p.Injective ∧ ∀ k, if k.val < n then p k ∈ s else p k ∈ t := by
  obtain ⟨f⟩ := Function.Embedding.nonempty_of_card_le (α := Fin n) (β := s) (by simpa)
  --> f : Fin n ↪ ↥s
  obtain ⟨g⟩ := Function.Embedding.nonempty_of_card_le (α := Fin n) (β := t) (by simpa)
  --> g : Fin n ↪ ↥t
  refine ⟨fun k => if h : k.val < n then f ⟨k, h⟩ else g ⟨k-n, by omega⟩, fun k l e => ?_, fun k => by by_cases h : k.val < n <;> simp [h]⟩
  --> k l : Fin (2 * n)
  --> e : (fun k => if h : ↑k < n then ↑(f ⟨↑k, h⟩) else ↑(g ⟨↑k - n, ⋯⟩)) k = (fun k => if h : ↑k < n then ↑(f ⟨↑k, h⟩) else ↑(g ⟨↑k - n, ⋯⟩)) l
  --> ⊢ k = l
  beta_reduce at e; split_ifs at e
  --> h✝¹ : ↑k < n;  h✝ : ↑l < n;  e : ↑(f ⟨↑k, h✝¹⟩) = ↑(f ⟨↑l, h✝⟩)
  · simpa [Fin.val_inj] using e
  --> h✝¹ : ↑k < n;  h✝ : ¬↑l < n;  e : ↑(f ⟨↑k, h✝¹⟩) = ↑(g ⟨↑l - n, ⋯⟩)
  · exact (d.forall_ne_finset (f _).2 (g _).2 e).elim
  --> h✝¹ : ¬↑k < n;  h✝ : ↑l < n;  e : ↑(g ⟨↑k - n, ⋯⟩) = ↑(f ⟨↑l, h✝⟩)
  · exact (d.forall_ne_finset (f _).2 (g _).2 e.symm).elim
  --> h✝¹ : ¬↑k < n;  h✝ : ¬↑l < n;  e : ↑(g ⟨↑k - n, ⋯⟩) = ↑(g ⟨↑l - n, ⋯⟩)
  · simp at e; /-> e : ↑k - n = ↑l - n -/ omega
lemma Tr.finite (T : Tr a E ε) (ha : 94.9 ≤ a) {n M : ℕ} {L U} {τ : ℝ} (H : LB (2*n) n L U) (U0 : 0 ≤ U) (τ0 : 0 < τ) (hM : n + τ + M*ε ≤ M)
    (hA : ∀ σ : ℤ, σ = 0 ∨ σ = 1 → ∃ A : Finset Site, #A = M ∧ ∀ i ∈ A, Fit a L i ∧ i.2 % 2 = σ) : U * (1 - 1286408*M/τ^2) ≤ 2*M*E := by
  obtain ⟨A, cA, pA⟩ := hA 0 (by simp)
  --> A : Finset Site;  cA : #A = M;  pA : ∀ i ∈ A, Fit a L i ∧ i.2 % 2 = 0
  obtain ⟨B, cB, pB⟩ := hA 1 (by simp)
  --> B : Finset Site;  cB : #B = M;  pB : ∀ i ∈ B, Fit a L i ∧ i.2 % 2 = 1
  have dj : Disjoint A B := disjoint_left.2 fun i h k => by have := (pA i h).2; have := (pB i k).2; /-> i : Site;  h : i ∈ A;  k : i ∈ B;  this✝ : i.2 % 2 = 0;  this : i.2 % 2 = 1  ⊢ False -/ omega
  obtain ⟨κ, _, S, f, g, h1, h2, h3, h4⟩ := ims ((A ∪ B) ×ˢ range T.n) fun e => T.gr e.1 e.2
  --> κ : Type;  w✝ : Fintype κ;  S : κ → Site × ℕ → Prop;  f : κ → Om → ℝ;  g : κ → Der → Om → ℝ
  --> h1 : ∀ (s : κ), Gr (f s) (g s)
  --> h2 : ∀ (s : κ) (w : Om), f s w ≠ 0 → ∀ e ∈ (A ∪ B) ×ˢ range T.n, (S s e → T.t e.1 e.2 w ≠ 0) ∧ (¬S s e → Real.cos (T.t e.1 e.2 w) ≠ 0)
  --> h3 : ∀ (w : Om), ∑ s, f s w ^ 2 = 1
  --> h4 : ∀ (D : Der) (w : Om) (x : ℝ), ∑ s, (g s D w - f s w * x) ^ 2 = x ^ 2 + ∑ e ∈ (A ∪ B) ×ˢ range T.n, T.t' e.1 e.2 D w ^ 2
  let Y (i w) : ℝ := if ∃ e < T.n, T.t i e w ≠ 0 then 1 else 0
  have Y1 (i w) : |Y i w| ≤ 1 := by unfold Y; /-> ⊢ |if ∃ e < T.n, T.t i e w ≠ 0 then 1 else 0| ≤ 1 -/ split_ifs <;> simp
  have mY (i) : Mo (Y i) := .bdd (Measurable.ite (measurableSet_setOf.2 (.exists fun e => measurable_const.and ((T.gr i e).m.m.eq_const 0).not)) measurable_const measurable_const) 1 (Y1 i)
  let Z (A : Finset Site) (w) := ∑ i ∈ A, (Y i w - ∫ v, Y i v ∂mu)
  have mZ (A) : Integrable (fun w => Z A w^2/τ^2) mu := (Mo.sum fun i => (mY i).sub (.const _)).sq.i.div_const _
  have hZ (A) : ∫ w, Z A w^2 ∂mu ≤ _ := cheb (B := 1+1) (fun i => (mY i).m.sub_const _)
    (fun i w => (abs_sub _ _).trans (add_le_add (Y1 i w) (by simpa using norm_integral_le_of_norm_le_const (μ := mu) (f := Y i) (.of_forall (Y1 i)))))
    (fun i w v h => congrArg (· - _) (if_congr (exists_congr fun e => and_congr_right fun he => by rw [T.loc i w v h e he]) rfl rfl))
    (fun i => by rw [integral_sub (mY i).i (integrable_const _)]; simp) A
  --> hZ : ∀ (A : Finset Site), ∫ (w : Om), Z A w ^ 2 ∂mu ≤ ↑(#A) * (160801 * ((1 + 1) * (1 + 1)))
  have e0 (s w) : 0 ≤ T.e (A ∪ B) (f s) (g s) w := add_nonneg (by positivity) (mul_nonneg (sum_nonneg fun _ _ => sum_nonneg fun _ _ => T.G0 ..) (sq_nonneg _))
  let R (w) := U * (1 - Z A w^2/τ^2 - Z B w^2/τ^2)
  have mR : Mo R := have m (A) : Mo fun w => Z A w^2/τ^2 := (Mo.sum fun i => (mY i).sub (.const _)).sq.mul (.const (τ^2)⁻¹)
    (Mo.const _).mul (((Mo.const _).sub (m A)).sub (m B))
  have key (s) : ∫ w, R w * f s w^2 ∂mu ≤ ∫ w, T.e (A ∪ B) (f s) (g s) w ∂mu := by
    have := Classical.decPred (S s)
    --> this : DecidablePred (S s)
    by_cases ok : n ≤ #{i ∈ A | ∀ e < T.n, ¬ S s (i,e)} ∧ n ≤ #{i ∈ B | ∀ e < T.n, ¬ S s (i,e)}
    --> ok : n ≤ #({i ∈ A | ∀ e < T.n, ¬S s (i, e)}) ∧ n ≤ #({i ∈ B | ∀ e < T.n, ¬S s (i, e)})
    · obtain ⟨p, inj, hp⟩ := pick _ _ ok.1 ok.2 (disjoint_filter_filter dj)
      --> p : Fin (2 * n) → Site;  inj : Function.Injective p
      --> hp : ∀ (k : Fin (2 * n)), if ↑k < n then p k ∈ {i ∈ A | ∀ e < T.n, ¬S s (i, e)} else p k ∈ {i ∈ B | ∀ e < T.n, ¬S s (i, e)}
      have q (k) : p k ∈ A ∪ B ∧ (∀ e < T.n, ¬ S s (p k,e)) ∧ (p k).2 % 2 = if k.val < n then 0 else 1 := by
        have := hp k
        --> this : if ↑k < n then p k ∈ {i ∈ A | ∀ e < T.n, ¬S s (i, e)} else p k ∈ {i ∈ B | ∀ e < T.n, ¬S s (i, e)}
        split_ifs at this ⊢ <;> rw [mem_filter] at this
        --> h✝ : ↑k < n;  this : p k ∈ A ∧ ∀ e < T.n, ¬S s (p k, e)
        --> ⊢ p k ∈ A ∪ B ∧ (∀ e < T.n, ¬S s (p k, e)) ∧ (p k).2 % 2 = 0
        exacts [⟨mem_union_left _ this.1, this.2, (pA _ this.1).2⟩, ⟨mem_union_right _ this.1, this.2, (pB _ this.1).2⟩]
      refine le_trans (integral_mono (mR.mul (h1 s).m.sq).i ((h1 s).m.sq.i.const_mul _) fun w => ?_) (T.sector ha H (fun i h => (mem_union.1 h).elim (pA i · |>.1) (pB i · |>.1)) inj (q · |>.1) (q · |>.2.2) (h1 s)
        fun w z k e he => (h2 s w z (p k, e) (mk_mem_product (q k).1 (mem_range.2 he))).2 ((q k).2.1 e he))
      --> w : Om  ⊢ R w * f s w ^ 2 ≤ U * f s w ^ 2
      exact mul_le_mul_of_nonneg_right (mul_le_of_le_one_right U0 (by rw [sub_sub, sub_le_self_iff]; positivity)) (sq_nonneg _)
    --> ok : ¬(n ≤ #({i ∈ A | ∀ e < T.n, ¬S s (i, e)}) ∧ n ≤ #({i ∈ B | ∀ e < T.n, ¬S s (i, e)}))
    refine integral_mono (mR.mul (h1 s).m.sq).i (T.me _ (h1 s)).i fun w => le_trans ?_ (e0 s w)
    --> w : Om  ⊢ R w * f s w ^ 2 ≤ 0
    by_cases z : f s w = 0; /-> z : f s w = 0 -/ simp [z]
    --> z : ¬f s w = 0
    have b (C) (hC : C ⊆ A ∪ B) (c : #C = M) (l : ¬ n ≤ #{i ∈ C | ∀ e < T.n, ¬ S s (i,e)}) : 1 ≤ Z C w^2/τ^2 := by
      rw [one_le_div (by positivity)]; gcongr
      --> ⊢ τ ≤ Z C w
      refine le_trans ?_ (sum_le_sum (f := fun i => 1 - (if ∀ e < T.n, ¬ S s (i,e) then 1 else 0) - ε) fun i hi => sub_le_sub ?_ ((integral_mono (mY i).i (Mo.ev _).i (T.hB i)).trans ((Ex_def _).trans_le (T.hε i))))
      --> ⊢ τ ≤ ∑ i ∈ C, ((1 - if ∀ e < T.n, ¬S s (i, e) then 1 else 0) - ε)
      · simp only [sum_sub_distrib, sum_boole, sum_const, c, nsmul_eq_mul]
        --> ⊢ τ ≤ ↑M * 1 - ↑(#({x ∈ C | ∀ e < T.n, ¬S s (x, e)})) - ↑M * ε
        rw [← Nat.cast_le (α := ℝ)] at l; /-> l : ¬↑n ≤ ↑(#({i ∈ C | ∀ e < T.n, ¬S s (i, e)})) -/ linarith only [not_le.1 l, hM]
      --> i : Site;  hi : i ∈ C  ⊢ (1 - if ∀ e < T.n, ¬S s (i, e) then 1 else 0) ≤ Y i w
      split_ifs with q
      --> q : ∀ e < T.n, ¬S s (i, e)  ⊢ 1 - 1 ≤ Y i w
      · rw [sub_self]; unfold Y; /-> ⊢ 0 ≤ if ∃ e < T.n, T.t i e w ≠ 0 then 1 else 0 -/ positivity
      --> q : ¬∀ e < T.n, ¬S s (i, e)  ⊢ 1 - 0 ≤ Y i w
      push Not at q
      --> q : ∃ e < T.n, S s (i, e)
      obtain ⟨e, he, q⟩ := q
      --> e : ℕ;  he : e < T.n;  q : S s (i, e)
      rw [sub_zero]; /-> ⊢ 1 ≤ Y i w -/ exact (if_pos ⟨e, he, (h2 s w z (i,e) (mk_mem_product (hC hi) (mem_range.2 he))).1 q⟩).ge
    refine mul_nonpos_of_nonpos_of_nonneg (mul_nonpos_of_nonneg_of_nonpos U0 ?_) (sq_nonneg _)
    --> ⊢ 1 - Z A w ^ 2 / τ ^ 2 - Z B w ^ 2 / τ ^ 2 ≤ 0
    have p (C) : 0 ≤ Z C w^2/τ^2 := by positivity
    rcases not_and_or.1 ok with l | l
    --> l : ¬n ≤ #({i ∈ A | ∀ e < T.n, ¬S s (i, e)})
    · linarith only [b A subset_union_left cA l, p B]
    --> l : ¬n ≤ #({i ∈ B | ∀ e < T.n, ¬S s (i, e)})
    · linarith only [b B subset_union_right cB l, p A]
  have := sum_le_sum fun s (_ : s ∈ univ) => key s
  --> this : ∑ i, ∫ (w : Om), R w * f i w ^ 2 ∂mu ≤ ∑ i, ∫ (w : Om), T.e (A ∪ B) (f i) (g i) w ∂mu
  rw [← integral_finset_sum _ fun s _ => (mR.mul (h1 s).m.sq).i, ← integral_finset_sum _ fun s _ => (T.me _ (h1 s)).i] at this
  --> this : ∫ (a : Om), ∑ i, R a * f i a ^ 2 ∂mu ≤ ∫ (a_1 : Om), ∑ i, T.e (A ∪ B) (f i) (g i) a_1 ∂mu
  refine le_trans ?_ (this.trans ((integral_mono (Mo.sum fun s => T.me _ (h1 s)).i (Mo.ev (∑ i ∈ A ∪ B, ((1/8:ℝ) • (T.S i 0^2 + T.S i 1^2) + T.J i + ∑ j ∈ A ∪ B, T.G i j))).i fun w => ?_).trans ?_))
  --> ⊢ U * (1 - 1286408 * ↑M / τ ^ 2) ≤ ∫ (a : Om), ∑ i, R a * f i a ^ 2 ∂mu
  · simp only [← mul_sum, h3, mul_one, R]
    --> ⊢ U * (1 - 1286408 * ↑M / τ ^ 2) ≤ ∫ (a : Om), U * (1 - Z A a ^ 2 / τ ^ 2 - Z B a ^ 2 / τ ^ 2) ∂mu
    rw [integral_const_mul, integral_sub ((integrable_const _).sub' (mZ A)) (mZ B), integral_sub (integrable_const _) (mZ A), integral_div, integral_div]
    --> ⊢ U * (1 - 1286408 * ↑M / τ ^ 2) ≤ U * (∫ (a : Om), 1 ∂mu - (∫ (a : Om), Z A a ^ 2 ∂mu) / τ ^ 2 - (∫ (a : Om), Z B a ^ 2 ∂mu) / τ ^ 2)
    grw [hZ, hZ]
    --> ⊢ U * (1 - 1286408 * ↑M / τ ^ 2) ≤ U * (∫ (a : Om), 1 ∂mu - ↑(#A) * (160801 * ((1 + 1) * (1 + 1))) / τ ^ 2 - ↑(#B) * (160801 * ((1 + 1) * (1 + 1))) / τ ^ 2)
    refine le_of_eq (congrArg _ ?_); simp [cA, cB]; /-> ⊢ 1 - 1286408 * ↑M / τ ^ 2 = 1 - ↑M * (160801 * ((1 + 1) * (1 + 1))) / τ ^ 2 - ↑M * (160801 * ((1 + 1) * (1 + 1))) / τ ^ 2 -/ ring
  --> w : Om
  --> ⊢ ∑ i, T.e (A ∪ B) (f i) (g i) w ≤ (eval w) (∑ i ∈ A ∪ B, ((1 / 8) • (T.S i 0 ^ 2 + T.S i 1 ^ 2) + T.J i + ∑ j ∈ A ∪ B, T.G i j))
  · have := sum_le_sum fun i (_ : i ∈ A ∪ B) => T.hJ i w (A ∪ B)
    --> this : ∑ i ∈ A ∪ B, ∑ e ∈ range T.n, ∑ j ∈ A ∪ B, ∑ k, T.t' i e (T.D j ↑k) w ^ 2 ≤ ∑ i ∈ A ∪ B, 2 * (eval w) (T.J i)
    rw [sum4, ← mul_sum] at this
    --> this : ∑ c ∈ A ∪ B, ∑ d, ∑ a_1 ∈ A ∪ B, ∑ b ∈ range T.n, T.t' a_1 b (T.D c ↑d) w ^ 2 ≤ 2 * ∑ i ∈ A ∪ B, (eval w) (T.J i)
    simp only [Tr.e, sum_add_distrib, ← mul_sum, h3, sum_comm (γ := κ), h4, sum_product]
    --> ⊢ 1 / 2 * (∑ x ∈ A ∪ B, ∑ x_1, ((eval w) (T.S x ↑x_1) / 2) ^ 2 + ∑ x ∈ A ∪ B, ∑ x_1, ∑ x_2 ∈ A ∪ B, ∑ x_3 ∈ range T.n, T.t' x_2 x_3 (T.D x ↑x_1) w ^ 2) + (∑ i ∈ A ∪ B, ∑ j ∈ A ∪ B, (eval w) (T.G i j)) * 1 ≤ (eval w) (∑ x ∈ A ∪ B, (1 / 8) • (T.S x 0 ^ 2 + T.S x 1 ^ 2) + ∑ x ∈ A ∪ B, T.J x + ∑ x ∈ A ∪ B, ∑ j ∈ A ∪ B, T.G x j)
    simp only [Fin.sum_univ_two, map_add, map_sum, smul_eval, map_pow, div_pow, ← sum_div, ← mul_sum, sum_add_distrib, Fin.val_zero, Fin.val_one] at this ⊢
    --> this : ∑ x ∈ A ∪ B, ∑ x_1 ∈ A ∪ B, ∑ x_2 ∈ range T.n, T.t' x_1 x_2 (T.D x 0) w ^ 2 + ∑ x ∈ A ∪ B, ∑ x_1 ∈ A ∪ B, ∑ x_2 ∈ range T.n, T.t' x_1 x_2 (T.D x 1) w ^ 2 ≤ 2 * ∑ i ∈ A ∪ B, (eval w) (T.J i)
    --> ⊢ 1 / 2 * ((∑ x ∈ A ∪ B, (eval w) (T.S x 0) ^ 2 + ∑ x ∈ A ∪ B, (eval w) (T.S x 1) ^ 2) / 2 ^ 2 + (∑ x ∈ A ∪ B, ∑ x_1 ∈ A ∪ B, ∑ x_2 ∈ range T.n, T.t' x_1 x_2 (T.D x 0) w ^ 2 + ∑ x ∈ A ∪ B, ∑ x_1 ∈ A ∪ B, ∑ x_2 ∈ range T.n, T.t' x_1 x_2 (T.D x 1) w ^ 2)) + … ≤ 1 / 8 * (∑ x ∈ A ∪ B, (eval w) (T.S x 0) ^ 2 + ∑ x ∈ A ∪ B, (eval w) (T.S x 1) ^ 2) + ∑ x ∈ A ∪ B, (eval w) (T.J x) + ∑ i ∈ A ∪ B, ∑ j ∈ A ∪ B, (eval w) (T.G i j)
    linarith only [this]
  --> ⊢ ∫ (x : Om), (eval x) (∑ i ∈ A ∪ B, ((1 / 8) • (T.S i 0 ^ 2 + T.S i 1 ^ 2) + T.J i + ∑ j ∈ A ∪ B, T.G i j)) ∂mu ≤ 2 * ↑M * E
  · rw [Ex_def, map_sum]
    --> ⊢ ∑ x ∈ A ∪ B, Ex ((1 / 8) • (T.S x 0 ^ 2 + T.S x 1 ^ 2) + T.J x + ∑ j ∈ A ∪ B, T.G x j) ≤ 2 * ↑M * E
    refine (sum_le_card_nsmul _ _ E fun i _ => ?_).trans (by simp [card_union_of_disjoint dj, cA, cB, two_mul])
    --> i : Site;  x✝ : i ∈ A ∪ B
    --> ⊢ Ex ((1 / 8) • (T.S i 0 ^ 2 + T.S i 1 ^ 2) + T.J i + ∑ j ∈ A ∪ B, T.G i j) ≤ E
    simp only [map_add, map_sum, map_smul, smul_eq_mul]; /-> ⊢ 1 / 8 * (Ex (T.S i 0 ^ 2) + Ex (T.S i 1 ^ 2)) + Ex (T.J i) + ∑ x ∈ A ∪ B, Ex (T.G i x) ≤ E -/ linarith only [T.hE i (A ∪ B)]
theorem Tr.upper (T : Tr a E ε) (ha : 94.9 ≤ a) {l U : ℝ} (l1 : 1 ≤ l) (E0 : 0 ≤ E) (h1 : 1 < l*(1-ε)) (h2 : l*a < 95) (h3 : l*E < U) : ¬ Claim U := by
  intro H
  --> H : Claim U  ⊢ False
  have U0 : 0 ≤ U := le_trans (by positivity) h3.le
  have e1 : 0 < 1-ε := by nlinarith only [h1, l1]
  obtain ⟨d, d0, hd⟩ := exists_pos_add_of_lt' h1
  --> d : ℝ;  d0 : 0 < d;  hd : 1 + d = l * (1 - ε)
  have ev {c : ℝ} (h : 0 < c) (B) := (tendsto_natCast_atTop_atTop.atTop_mul_const h).eventually_gt_atTop B
  --> ev : ∀ {c : ℝ}, 0 < c → ∀ (B : ℝ), ∀ᶠ (x : ℕ) in Filter.atTop, B < ↑x * c
  obtain ⟨n, H, n1, n2, n3⟩ := (H.and ((ev one_pos 1e9).and ((ev (sub_pos.2 h2) 400).and (ev (sub_pos.2 h3) (E + U*1286408*(l+1)/d^2))))).exists
  --> n : ℕ
  --> H : ∀ (ψ : (Fin (2 * n ^ 2) → Space) → ℝ), IsState (2 * n ^ 2) (n ^ 2) ψ → Function.support ψ ⊆ _root_.box (2 * n ^ 2) !₂[95 * ↑n, 95 * √3 * ↑n] → 2 * ↑n ^ 2 * U ≤ energy potential ψ
  --> n1 : 1e9 < ↑n * 1;  n2 : 400 < ↑n * (95 - l * a)
  --> n3 : E + U * 1286408 * (l + 1) / d ^ 2 < ↑n * (U - l * E)
  have n0 : (1:ℝ) ≤ n := by linarith only [n1]
  obtain ⟨m, m1, m2⟩ : ∃ m : ℕ, l*n ≤ m ∧ m ≤ l*n+1 := ⟨_, Nat.le_ceil _, (Nat.ceil_lt_add_one (by positivity)).le⟩
  have := T.finite ha (M := n*m) (τ := d*n^2) H (by positivity) (by positivity) ?_ fun σ hσ => ?_
  --> this : 2 * ↑n ^ 2 * U * (1 - 1286408 * ↑(n * m) / (d * ↑n ^ 2) ^ 2) ≤ 2 * ↑(n * m) * E
  · have e : 2*n^2*U * (1 - 1286408*(n*m:ℕ)/(d*n^2)^2) = 2*n^2*U - 2*(U*1286408*(m/n)/d^2)*1 := by push_cast; /-> ⊢ 2 * ↑n ^ 2 * U * (1 - 1286408 * (↑n * ↑m) / (d * ↑n ^ 2) ^ 2) = … -/ field_simp
    have f : (m/n:ℝ) ≤ l+1 := by rw [div_le_iff₀ (by positivity)]; /-> ⊢ ↑m ≤ (l + 1) * ↑n -/ linarith only [m2, n0]
    have g : 2*(U*1286408*(m/n)/d^2)*1 ≤ 2*(U*1286408*(l+1)/d^2)*n := by gcongr
    rw [e] at this; push_cast at this
    --> this : 2 * ↑n ^ 2 * U - 2 * (U * 1286408 * (↑m / ↑n) / d ^ 2) * 1 ≤ 2 * (↑n * ↑m) * E
    apply lt_irrefl (0:ℝ)
    --> ⊢ 0 < 0
    linear_combination this + g + 2*n*n3 + 2*n*E*m2
  --> ⊢ ↑(n ^ 2) + d * ↑n ^ 2 + ↑(n * m) * ε ≤ ↑(n * m)
  · push_cast; /-> ⊢ ↑n ^ 2 + d * ↑n ^ 2 + ↑n * ↑m * ε ≤ ↑n * ↑m -/ linear_combination n^2*hd + n*(1-ε)*m1
  --> σ : ℤ;  hσ : σ = 0 ∨ σ = 1
  --> ⊢ ∃ A, #A = n * m ∧ ∀ i ∈ A, Fit a !₂[95 * ↑n, 95 * √3 * ↑n] i ∧ i.2 % 2 = σ
  refine ⟨(range n ×ˢ range m).image fun p => ((p.2:ℤ)-p.1, 2*(p.1:ℤ)+σ+2), ?_, forall_mem_image.2 fun ⟨r, c⟩ h => ⟨?_, by dsimp only; /-> x✝ : ℕ × ℕ;  r c : ℕ;  h : (r, c) ∈ range n ×ˢ range m  ⊢ (2 * ↑r + σ + 2) % 2 = σ -/ omega⟩⟩
  --> ⊢ #(image (fun p => (↑p.2 - ↑p.1, 2 * ↑p.1 + σ + 2)) (range n ×ˢ range m)) = n * m
  · rw [card_image_of_injective _ fun p q e => by simp only [Prod.ext_iff] at e ⊢; omega]; /-> ⊢ #(range n ×ˢ range m) = n * m -/ simp
  --> x✝ : ℕ × ℕ;  r c : ℕ;  h : (r, c) ∈ range n ×ˢ range m
  --> ⊢ Fit a !₂[95 * ↑n, 95 * √3 * ↑n] (↑(r, c).2 - ↑(r, c).1, 2 * ↑(r, c).1 + σ + 2)
  have b : (r+1:ℝ) ≤ n ∧ (c+1:ℝ) ≤ m ∧ (0:ℝ) ≤ σ ∧ (σ:ℝ) ≤ 1 ∧ (0:ℝ) ≤ r ∧ (0:ℝ) ≤ c := by norm_cast; simp at h; /-> h : r < n ∧ c < m  ⊢ r + 1 ≤ n ∧ c + 1 ≤ m ∧ 0 ≤ σ ∧ σ ≤ 1 ∧ 0 ≤ r ∧ 0 ≤ c -/ omega
  obtain ⟨b1, b2, b3, b4, b5, b6⟩ := b
  --> b1 : ↑r + 1 ≤ ↑n;  b2 : ↑c + 1 ≤ ↑m;  b3 : 0 ≤ ↑σ;  b4 : ↑σ ≤ 1;  b5 : 0 ≤ ↑r;  b6 : 0 ≤ ↑c
  have s3 : 1.7320508 ≤ √3 := Real.le_sqrt_of_sq_le (by norm_num)
  have a0 : 0 ≤ a := by linarith only [ha]
  simp [Fit, pos]
  --> ⊢ 94.1 ≤ a * (↑c - ↑r + (2 * ↑r + ↑σ + 2) / 2) ∧ a * (↑c - ↑r + (2 * ↑r + ↑σ + 2) / 2) + 94.1 ≤ 95 * ↑n ∧ 83 ≤ 82.2724 * (2 * ↑r + ↑σ + 2) ∧ 82.2724 * (2 * ↑r + ↑σ + 2) + 83 ≤ 95 * √3 * ↑n
  refine ⟨?_, ?_, ?_, ?_⟩
  --> ⊢ 94.1 ≤ a * (↑c - ↑r + (2 * ↑r + ↑σ + 2) / 2)
  · linear_combination ha + a*b6 + a/2*b3
  --> ⊢ a * (↑c - ↑r + (2 * ↑r + ↑σ + 2) / 2) + 94.1 ≤ 95 * ↑n
  · linear_combination a*(b2+m2+b4/2) + n2.le + 3/2*(a*l1+h2.le)
  --> ⊢ 83 ≤ 82.2724 * (2 * ↑r + ↑σ + 2)
  · linarith only [b3, b5]
  --> ⊢ 82.2724 * (2 * ↑r + ↑σ + 2) + 83 ≤ 95 * √3 * ↑n
  · nlinarith only [b1, b4, s3, n1]
end Up
end
end

/-! ## U4: moments of Gaussian quadratic forms, and lattice sums -/
section
open Finset MvPolynomial
noncomputable section
namespace Up
open Lo
def qf (n m : ℕ) (M : ℕ → ℕ → ℝ) (y z : ℕ → Po) : Po := ∑ p ∈ range n, ∑ q ∈ range m, M p q • (y p * z q)
lemma Dqf (D : Der) (n A y) : D (qf n n A y y) = ∑ p ∈ range n, ∑ r ∈ range n, (A p r + A r p) • (y p * D (y r)) := by
  simp [qf, sum_add_distrib, add_smul]; /-> ⊢ ∑ x ∈ range n, ∑ x_1 ∈ range n, A x x_1 • (y x_1 * D (y x)) = ∑ x ∈ range n, ∑ x_1 ∈ range n, A x_1 x • (y x * D (y x_1)) -/ exact sum_comm
lemma Dqf' {D : Der} {n m} {L : ℕ → ℕ → ℝ} {y z : ℕ → Po} (h : ∀ r, D (y r) = ∑ q ∈ range m, L r q • z q) (A) :
    D (qf n n A y y) = qf n m (fun p q => ∑ r ∈ range n, (A p r + A r p) * L r q) y z := by
  simp only [Dqf, h, mul_sum, smul_sum, mul_smul_comm, smul_smul]
  --> ⊢ ∑ x ∈ range n, ∑ x_1 ∈ range n, ∑ x_2 ∈ range m, ((A x x_1 + A x_1 x) * L x_1 x_2) • (y x * z x_2) = …
  simp only [qf, sum_smul]
  --> ⊢ … = ∑ x ∈ range n, ∑ x_1 ∈ range m, ∑ i ∈ range n, ((A x i + A i x) * L i x_1) • (y x * z x_1)
  exact sum_congr rfl fun _ _ => sum_comm
lemma Dsum {ι : Type} (s : Finset ι) (D : ι → Der) (p) : (∑ i ∈ s, D i) p = ∑ i ∈ s, D i p := by
  induction s using Finset.cons_induction <;> simp [*]
structure Ga {ι : Type} (y : ι → Po) (D : ι → Der) (m : ι → ℝ) (c : ι → ι → ℝ) : Prop where
  s : ∀ p, Sc (D p) (y p - m p • 1)
  d : ∀ p q, D p (y q) = c p q • 1
section
variable {ι : Type} {y : ι → Po} {D : ι → Der} {m : ι → ℝ} {c : ι → ι → ℝ} (h : Ga y D m c)
include h
lemma Ga.comp {κ : Type} (f : κ → ι) : Ga (fun p => y (f p)) (fun p => D (f p)) (fun p => m (f p)) fun p q => c (f p) (f q) := ⟨fun _ => h.s _, fun _ _ => h.d _ _⟩
lemma Ga.st (p G) : Ex (y p * G) = m p * Ex G + Ex (D p G) := by rw [← (h.s p).ex]; /-> ⊢ Ex (y p * G) = m p * Ex G + Ex (G * (y p - m p • 1)) -/ simp [sub_mul, mul_comm G]
lemma Ga.e1 (p) : Ex (y p) = m p := by simpa using h.st p 1
lemma Ga.e2 (p q) : Ex (y p * y q) = m p * m q + c p q := by simp [h.st, h.e1, h.d]
lemma Ga.e4 (p q r s) : Ex (y p * y q * (y r * y s)) = Ex (y p * y q) * Ex (y r * y s) + Ex (y p * y r) * Ex (y q * y s) + Ex (y p * y s) * Ex (y r * y q) - 2 * m p * m q * m r * m s := by
  rw [mul_assoc, mul_comm (y r) (y q)]; simp [h.st, h.e1, h.d]; /-> ⊢ m p * (m q * (m r * m s + c r s) + (c q s * m r + c q r * m s)) + (m q * (c p s * m r + c p r * m s) + (c p s * c q r + c p r * c q s) + c p q * (m r * m s + c r s)) = (m p * m q + c p q) * (m r * m s + c r s) + (m p * m r + c p r) * (m q * m s + c q s) + (m p * m s + c p s) * (m q * m r + c q r) - 2 * m p * m q * m r * m s -/ ring
open Matrix in
lemma Ga.mom [Fintype ι] [DecidableEq ι] {A H : Matrix ι ι ℝ} (sA : Aᵀ = A) (sc : (of c)ᵀ = of c) (hH : H = (2:ℝ) • (of c * A)) {Z} (hZ : Z = ∑ p, ∑ q, A p q • (y p * y q)) (n : ℕ) :
    Ex (Z^(n+1)) / (n+1).factorial = (∑ k ∈ range (n+1), ((H^(k+1)).trace/2 + (k+1) * (m ᵥ* A ⬝ᵥ H^k *ᵥ m)) * (Ex (Z^(n-k)) / (n-k).factorial)) / (n+1) := by
  have dZ (p) : D p Z = ∑ s, H p s • y s := by
    simp [hZ, h.d, sum_add_distrib, hH, mul_apply, sum_smul, two_mul, add_smul, smul_smul]
    --> ⊢ ∑ x, ∑ x_1, (A x x_1 * c p x_1) • y x + ∑ x, ∑ x_1, (A x x_1 * c p x) • y x_1 = ∑ x, ∑ i, (c p i * A i x) • y x + ∑ x, ∑ i, (c p i * A i x) • y x
    nth_rw 2 [sum_comm]
    --> ⊢ … + ∑ y_1, ∑ x, (A x y_1 * c p x) • y y_1 = …
    congr 1 <;> refine sum_congr rfl fun a _ => sum_congr rfl fun b _ => ?_ <;> rw [mul_comm]
    --> a : ι;  x✝¹ : a ∈ univ;  b : ι;  x✝ : b ∈ univ  ⊢ (c p b * A a b) • y a = (c p b * A b a) • y a
    rw [← transpose_apply A, sA]
  let M (n : ℕ) := Ex (Z^n) / n.factorial
  let v (n : ℕ) (p) := Ex (y p * Z^n) / n.factorial
  let T (n : ℕ) : Matrix ι ι ℝ := of fun p q => Ex (y p * (y q * Z^n)) / n.factorial
  have d (p n G) : Ex (G * D p (Z^(n+1))) / (n+1).factorial = ∑ s, H p s * (Ex (y s * (G * Z^n)) / n.factorial) := by
    simp only [Derivation.leibniz_pow, dZ, smul_eq_mul, mul_sum, smul_sum, mul_smul_comm, map_sum, map_nsmul, map_smul, sum_div, Nat.add_sub_cancel]
    --> ⊢ ∑ i, (n + 1) • (H p i * Ex (G * (Z ^ n * y i))) / ↑(n + 1).factorial = …
    refine sum_congr rfl fun s _ => ?_
    --> s : ι;  x✝ : s ∈ univ  ⊢ (n + 1) • (H p s * Ex (G * (Z ^ n * y s))) / ↑(n + 1).factorial = …
    rw [mul_comm (y s), mul_assoc]; simp [Nat.factorial_succ]; /-> ⊢ (↑n + 1) * (H p s * Ex (G * (Z ^ n * y s))) / ((↑n + 1) * ↑n.factorial) = H p s * (Ex (G * (Z ^ n * y s)) / ↑n.factorial) -/ field_simp
  have v0 : v 0 = M 0 • m := by ext; /-> x✝ : ι  ⊢ v 0 x✝ = (M 0 • m) x✝ -/ simp [v, M, h.e1]
  have v1 (n) : v (n+1) = H *ᵥ v n + M (n+1) • m := by
    ext p; have := d p n 1
    --> p : ι
    --> this : Ex (1 * (D p) (Z ^ (n + 1))) / ↑(n + 1).factorial = ∑ s, H p s * (Ex (y s * (1 * Z ^ n)) / ↑n.factorial)
    --> ⊢ v (n + 1) p = (H *ᵥ v n + M (n + 1) • m) p
    simp only [one_mul] at this
    --> this : Ex ((D p) (Z ^ (n + 1))) / ↑(n + 1).factorial = ∑ x, H p x * (Ex (y x * Z ^ n) / ↑n.factorial)
    simp only [v, h.st p (Z^(n+1)), add_div, this]; simp [M, mulVec, dotProduct]; /-> ⊢ m p * Ex (Z ^ (n + 1)) / ↑(n + 1).factorial + ∑ x, H p x * (Ex (y x * Z ^ n) / ↑n.factorial) = ∑ x, H p x * (Ex (y x * Z ^ n) / ↑n.factorial) + Ex (Z ^ (n + 1)) / ↑(n + 1).factorial * m p -/ ring
  have T0 : T 0 = M 0 • of c + vecMulVec m (v 0) := by ext; simp [T, M, v, h.e1, h.e2, vecMulVec]; /-> i✝ j✝ : ι  ⊢ m i✝ * m j✝ + c i✝ j✝ = c i✝ j✝ + m i✝ * m j✝ -/ ring
  have T1 (n) : T (n+1) = H * T n + (M (n+1) • of c + vecMulVec m (v (n+1))) := by
    ext p q
    --> p q : ι  ⊢ T (n + 1) p q = (H * T n + (M (n + 1) • of c + vecMulVec m (v (n + 1)))) p q
    simp only [T, of_apply, h.st p (y q * Z^(n+1)), Derivation.leibniz, smul_eq_mul, map_add, add_div, d]
    --> ⊢ m p * Ex (y q * Z ^ (n + 1)) / ↑(n + 1).factorial + (∑ s, H p s * (Ex (y s * (y q * Z ^ n)) / ↑n.factorial) + Ex (Z ^ (n + 1) * (D p) (y q)) / ↑(n + 1).factorial) = ((H * of fun p q => Ex (y p * (y q * Z ^ n)) / ↑n.factorial) + …) p q
    simp [M, v, mul_apply, vecMulVec, h.d]; /-> ⊢ … + (… + c p q * Ex (Z ^ (n + 1)) / ↑(n + 1).factorial) = ∑ s, H p s * (Ex (y s * (y q * Z ^ n)) / ↑n.factorial) + (Ex (Z ^ (n + 1)) / ↑(n + 1).factorial * c p q + m p * (Ex (y q * Z ^ (n + 1)) / ↑(n + 1).factorial)) -/ ring
  have e : Ex (Z^(n+1)) / (n+1).factorial = (A * T n).trace / (n+1) := by
    rw [pow_succ', trace_mul_comm, ← sA]; nth_rw 1 [hZ]
    --> ⊢ Ex ((∑ p, ∑ q, A p q • (y p * y q)) * Z ^ n) / ↑(n + 1).factorial = (T n * Aᵀ).trace / (↑n + 1)
    simp [sum_mul, trace, mul_apply, T, sum_div, mul_assoc, Nat.factorial_succ]
    --> ⊢ ∑ x, ∑ i, A x i * Ex (y x * (y i * Z ^ n)) / ((↑n + 1) * ↑n.factorial) = ∑ x, ∑ i, Ex (y x * (y i * Z ^ n)) / ↑n.factorial * A x i / (↑n + 1)
    exact sum_congr rfl fun _ _ => sum_congr rfl fun _ _ => by field_simp
  rw [e]; congr 1
  --> ⊢ (A * T n).trace = ∑ k ∈ range (n + 1), …
  change _ = ∑ k ∈ range (n+1), _ * M (n-k)
  --> ⊢ (A * T n).trace = ∑ k ∈ range (n + 1), ((H ^ (k + 1)).trace / 2 + (↑k + 1) * m ᵥ* A ⬝ᵥ H ^ k *ᵥ m) * M (n - k)
  clear e d
  clear_value M v T
  have sy (j) : (A * H^j)ᵀ = A * H^j := by
    induction j with
    --> ⊢ (A * H ^ 0)ᵀ = A * H ^ 0
    | zero => simpa
    | succ j ih =>
      --> ih : (A * H ^ j)ᵀ = A * H ^ j  ⊢ (A * H ^ (j + 1))ᵀ = A * H ^ (j + 1)
      nth_rw 2 [pow_succ']
      --> ⊢ (A * H ^ (j + 1))ᵀ = A * (H * H ^ j)
      rw [pow_succ, ← mul_assoc, transpose_mul, ih, ← mul_assoc, ← mul_assoc]; congr 1
      --> ⊢ Hᵀ * A = A * H
      simp [hH, sA, sc, mul_assoc]
  have hv (n j) : m ᵥ* A ⬝ᵥ H^j *ᵥ v n = ∑ k ∈ range (n+1), (m ᵥ* A ⬝ᵥ H^(k+j) *ᵥ m) * M (n-k) := by
    induction n generalizing j with
    --> ⊢ m ᵥ* A ⬝ᵥ H ^ j *ᵥ v 0 = ∑ k ∈ range (0 + 1), m ᵥ* A ⬝ᵥ H ^ (k + j) *ᵥ m * M (0 - k)
    | zero => simp [v0, mulVec_smul, mul_comm]
    --> ih : ∀ (j : ℕ), m ᵥ* A ⬝ᵥ H ^ j *ᵥ v n = ∑ k ∈ range (n + 1), m ᵥ* A ⬝ᵥ H ^ (k + j) *ᵥ m * M (n - k)
    --> ⊢ m ᵥ* A ⬝ᵥ H ^ j *ᵥ v (n + 1) = ∑ k ∈ range (n + 1 + 1), m ᵥ* A ⬝ᵥ H ^ (k + j) *ᵥ m * M (n + 1 - k)
    | succ n ih => rw [v1, mulVec_add, dotProduct_add, mulVec_mulVec, ← pow_succ, ih, sum_range_succ' _ (n+1)]; /-> ⊢ ∑ k ∈ range (n + 1), m ᵥ* A ⬝ᵥ H ^ (k + (j + 1)) *ᵥ m * M (n - k) + m ᵥ* A ⬝ᵥ H ^ j *ᵥ M (n + 1) • m = ∑ k ∈ range (n + 1), m ᵥ* A ⬝ᵥ H ^ (k + 1 + j) *ᵥ m * M (n + 1 - (k + 1)) + m ᵥ* A ⬝ᵥ H ^ (0 + j) *ᵥ m * M (n + 1 - 0) -/ simp [mulVec_smul, mul_comm (M (n+1)), add_assoc, add_comm 1]
  have st (n j) : (A * H^j * (M n • of c + vecMulVec m (v n))).trace = (H^(j+1)).trace/2 * M n + m ᵥ* A ⬝ᵥ H^j *ᵥ v n := by
    rw [mul_add, trace_add]; congr 1
    --> ⊢ (A * H ^ j * M n • of c).trace = (H ^ (j + 1)).trace / 2 * M n
    · rw [trace_mul_comm, pow_succ']; nth_rw 2 [hH]; /-> ⊢ (M n • of c * (A * H ^ j)).trace = (2 • (of c * A) * H ^ j).trace / 2 * M n -/ simp [mul_assoc, mul_comm, -smul_of]
    --> ⊢ (A * H ^ j * vecMulVec m (v n)).trace = m ᵥ* A ⬝ᵥ H ^ j *ᵥ v n
    · rw [mul_vecMulVec, trace_vecMulVec, ← sy, mulVec_transpose, dotProduct_mulVec, vecMul_vecMul]
  have hT (j) : (A * H^j * T n).trace = ∑ k ∈ range (n+1), ((H^(k+j+1)).trace/2 + (k+1) * (m ᵥ* A ⬝ᵥ H^(k+j) *ᵥ m)) * M (n-k) := by
    induction n generalizing j with
    --> ⊢ (A * H ^ j * T 0).trace = ∑ k ∈ range (0 + 1), … * M (0 - k)
    | zero => rw [T0, st, hv]; /-> ⊢ (H ^ (j + 1)).trace / 2 * M 0 + ∑ k ∈ range (0 + 1), m ᵥ* A ⬝ᵥ H ^ (k + j) *ᵥ m * M (0 - k) = … -/ simp [add_mul]
    | succ n ih =>
      --> ih : ∀ (j : ℕ), (A * H ^ j * T n).trace = ∑ k ∈ range (n + 1), ((H ^ (k + j + 1)).trace / 2 + (↑k + 1) * m ᵥ* A ⬝ᵥ H ^ (k + j) *ᵥ m) * M (n - k)
      --> ⊢ (A * H ^ j * T (n + 1)).trace = ∑ k ∈ range (n + 1 + 1), … * M (n + 1 - k)
      rw [T1, mul_add, trace_add, st, hv, ← mul_assoc, mul_assoc A, ← pow_succ, ih]
      --> ⊢ ∑ k ∈ range (n + 1), ((H ^ (k + (j + 1) + 1)).trace / 2 + (↑k + 1) * m ᵥ* A ⬝ᵥ H ^ (k + (j + 1)) *ᵥ m) * M (n - k) + ((H ^ (j + 1)).trace / 2 * M (n + 1) + ∑ k ∈ range (n + 1 + 1), m ᵥ* A ⬝ᵥ H ^ (k + j) *ᵥ m * M (n + 1 - k)) = …
      simp only [sum_range_succ' _ (n+1), Nat.add_sub_add_right, Nat.add_assoc, Nat.add_comm 1 j, Nat.cast_succ, add_mul, one_mul, sum_add_distrib]
      simp [add_left_comm 1 j]; ring
  simpa using hT 0
end
open Complex in
lemma ridge {n J : ℕ} (h : n < J) (x y : ℝ) : ∑ j ∈ range J, (Real.cos (Real.pi*j/J)*x + Real.sin (Real.pi*j/J)*y)^(2*n) = J * (2*n).choose n / 4^n * (x^2+y^2)^n := by
  have J0 : J ≠ 0 := by omega
  have P := isPrimitiveRoot_exp J J0
  --> P : IsPrimitiveRoot (cexp (2 * ↑Real.pi * I / ↑J)) J
  have e (j k : ℕ) (hk : k ∈ range (2*n+1)) : ((x-y*I)/2 * cexp (Real.pi*j/J*I))^k * ((x+y*I)/2 * cexp (-(Real.pi*j/J)*I))^(2*n-k) * (2*n).choose k =
      ((x-y*I)/2)^k * ((x+y*I)/2)^(2*n-k) * (2*n).choose k * (cexp (2*Real.pi*I/J)^((k:ℤ)-n))^j := by
    rw [mul_pow, mul_pow, mul_mul_mul_comm, mul_right_comm]; congr 1
    --> ⊢ cexp (↑Real.pi * ↑j / ↑J * I) ^ k * cexp (-(↑Real.pi * ↑j / ↑J) * I) ^ (2 * n - k) = …
    simp only [← exp_int_mul, ← exp_nat_mul, ← exp_add, Nat.cast_sub (mem_range_succ_iff.1 hk)]; congr 1; push_cast; /-> ⊢ ↑k * (↑Real.pi * ↑j / ↑J * I) + (2 * ↑n - ↑k) * (-(↑Real.pi * ↑j / ↑J) * I) = ↑j * ((↑k - ↑n) * (2 * ↑Real.pi * I / ↑J)) -/ ring
  have c (t) : cos t*x + sin t*y = (x-y*I)/2 * cexp (t*I) + (x+y*I)/2 * cexp (-t*I) := by rw [cos, sin]; /-> ⊢ (cexp (t * I) + cexp (-t * I)) / 2 * ↑x + (cexp (-t * I) - cexp (t * I)) * I / 2 * ↑y = … -/ ring
  apply ofReal_injective; push_cast
  --> ⊢ ∑ x_1 ∈ range J, (cos (↑Real.pi * ↑x_1 / ↑J) * ↑x + sin (↑Real.pi * ↑x_1 / ↑J) * ↑y) ^ (2 * n) = ↑J * ↑((2 * n).choose n) / 4 ^ n * (↑x ^ 2 + ↑y ^ 2) ^ n
  simp only [c, add_pow _ _ (2*n), sum_congr rfl (e _)]
  --> ⊢ ∑ x_1 ∈ range J, ∑ x_2 ∈ range (2 * n + 1), ((↑x - ↑y * I) / 2) ^ x_2 * ((↑x + ↑y * I) / 2) ^ (2 * n - x_2) * ↑((2 * n).choose x_2) * (cexp (2 * ↑Real.pi * I / ↑J) ^ (↑x_2 - ↑n)) ^ x_1 = …
  rw [sum_comm, sum_eq_single_of_mem n (by simp; /-> ⊢ n ≤ 2 * n -/ omega)]
  --> ⊢ ∑ x_1 ∈ range J, ((↑x - ↑y * I) / 2) ^ n * ((↑x + ↑y * I) / 2) ^ (2 * n - n) * ↑((2 * n).choose n) * (cexp (2 * ↑Real.pi * I / ↑J) ^ (↑n - ↑n)) ^ x_1 = …
  · rw [show 2*n-n = n by omega, ← mul_pow, show (x-y*I)/2 * ((x+y*I)/2) = (x^2+y^2)/4 by linear_combination -y^2/4*I_sq]
    --> ⊢ ∑ x_1 ∈ range J, ((↑x ^ 2 + ↑y ^ 2) / 4) ^ n * ↑((2 * n).choose n) * … = …
    simp [div_pow]; /-> ⊢ ↑J * ((↑x ^ 2 + ↑y ^ 2) ^ n / 4 ^ n * ↑((2 * n).choose n)) = … -/ ring
  --> ⊢ ∀ b ∈ range (2 * n + 1), b ≠ n → ∑ x_1 ∈ range J, ((↑x - ↑y * I) / 2) ^ b * ((↑x + ↑y * I) / 2) ^ (2 * n - b) * ↑((2 * n).choose b) * (cexp (2 * ↑Real.pi * I / ↑J) ^ (↑b - ↑n)) ^ x_1 = 0
  intro k hk ne
  --> k : ℕ;  hk : k ∈ range (2 * n + 1);  ne : k ≠ n
  --> ⊢ ∑ x_1 ∈ range J, ((↑x - ↑y * I) / 2) ^ k * ((↑x + ↑y * I) / 2) ^ (2 * n - k) * ↑((2 * n).choose k) * (cexp (2 * ↑Real.pi * I / ↑J) ^ (↑k - ↑n)) ^ x_1 = 0
  rw [← mul_sum, geom_sum_eq, ← zpow_natCast (_^((k:ℤ)-n)), zpow_comm, zpow_natCast, P.1]; /-> ⊢ … * ((1 ^ (↑k - ↑n) - 1) / (cexp (2 * ↑Real.pi * I / ↑J) ^ (↑k - ↑n) - 1)) = 0 -/ simp
  --> ⊢ cexp (2 * ↑Real.pi * I / ↑J) ^ (↑k - ↑n) ≠ 1
  rw [Ne, P.zpow_eq_one_iff_dvd]
  --> ⊢ ¬↑J ∣ ↑k - ↑n
  intro d
  --> d : ↑J ∣ ↑k - ↑n  ⊢ False
  have := Int.eq_zero_of_dvd_of_natAbs_lt_natAbs d (by simp at hk; /-> hk : k ≤ 2 * n  ⊢ (↑k - ↑n).natAbs < (↑J).natAbs -/ omega)
  --> this : ↑k - ↑n = 0
  omega
lemma poly_shift (J : ℕ) (c : ℕ → ℝ) (x h : ℝ) : ∑ n ∈ range J, c n * (x+h)^n = ∑ k ∈ range J, h^k * ∑ n ∈ range J, if k ≤ n then x^(n-k) * n.choose k * c n else 0 := by
  simp only [add_comm x, add_pow, mul_sum, mul_ite, mul_zero]
  --> ⊢ ∑ x_1 ∈ range J, ∑ i ∈ range (x_1 + 1), c x_1 * (h ^ i * x ^ (x_1 - i) * ↑(x_1.choose i)) = ∑ x_1 ∈ range J, ∑ x_2 ∈ range J, if x_1 ≤ x_2 then h ^ x_1 * (x ^ (x_2 - x_1) * ↑(x_2.choose x_1) * c x_2) else 0
  rw [sum_comm]
  --> ⊢ … = ∑ y ∈ range J, ∑ x_1 ∈ range J, if x_1 ≤ y then h ^ x_1 * (x ^ (y - x_1) * ↑(y.choose x_1) * c y) else 0
  refine sum_congr rfl fun n hn => ?_
  --> n : ℕ;  hn : n ∈ range J
  --> ⊢ ∑ i ∈ range (n + 1), c n * (h ^ i * x ^ (n - i) * ↑(n.choose i)) = ∑ x_1 ∈ range J, if x_1 ≤ n then h ^ x_1 * (x ^ (n - x_1) * ↑(n.choose x_1) * c n) else 0
  rw [← sum_filter]
  --> ⊢ … = ∑ a ∈ range J with a ≤ n, h ^ a * (x ^ (n - a) * ↑(n.choose a) * c n)
  exact sum_congr (by ext; simp at hn ⊢; omega) fun _ _ => by ring
def Bx (M : ℤ) : Finset Site := Ico (-M) M ×ˢ Ico (-M) M
abbrev InB (M : ℤ) (d : Site) : Prop := (-M ≤ d.1 ∧ d.1 < M) ∧ -M ≤ d.2 ∧ d.2 < M
lemma Bx_mono {M N} (h : M ≤ N) : Bx M ⊆ Bx N := fun d => by simp [Bx]; /-> ⊢ -M ≤ d.1 → d.1 < M → -M ≤ d.2 → d.2 < M → (-N ≤ d.1 ∧ d.1 < N) ∧ -N ≤ d.2 ∧ d.2 < N -/ omega
lemma lattice {w h : Site → ℝ} (w0 : ∀ d, 0 ≤ w d) (h0 : ∀ d, 0 ≤ h d) (hh : ∀ d, ¬ InB 2000 d → w d ≤ h d ∧ h d ≤ h (d.1/2, d.2/2)/8) (A : Finset Site) {R : ℕ} (hR : R = 2000) :
    ∑ d ∈ A, w d ≤ ∑ d ∈ Bx R, (w d + h d) := by
  rw [show (2000:ℤ) = R by omega] at hh
  --> hh : ∀ (d : Site), ¬InB (↑R) d → w d ≤ h d ∧ h d ≤ h (d.1 / 2, d.2 / 2) / 8
  clear hR
  obtain ⟨M, M0, hM⟩ : ∃ M ≥ (R:ℤ), A ⊆ Bx M := by
    obtain ⟨M, hM⟩ := (A.image fun d => (d.1.natAbs + d.2.natAbs)).exists_le
    --> M : ℕ;  hM : ∀ i ∈ image (fun d => d.1.natAbs + d.2.natAbs) A, i ≤ M
    exact ⟨M+R+1, by omega, fun d hd => by have := hM _ (mem_image_of_mem _ hd); simp only [Bx, mem_product, mem_Ico]; /-> d : Site;  hd : d ∈ A;  this : d.1.natAbs + d.2.natAbs ≤ M  ⊢ (-(↑M + ↑R + 1) ≤ d.1 ∧ d.1 < ↑M + ↑R + 1) ∧ -(↑M + ↑R + 1) ≤ d.2 ∧ d.2 < ↑M + ↑R + 1 -/ omega⟩
  have a := sum_le_sum fun d (hd : d ∈ Bx M \ Bx R) => (hh d (by simpa only [Bx, mem_product, mem_Ico] using (mem_sdiff.1 hd).2)).1
  --> a : ∑ i ∈ Bx M \ Bx ↑R, w i ≤ ∑ i ∈ Bx M \ Bx ↑R, h i
  have b := (sum_le_sum fun d (hd : d ∈ Bx M \ Bx R) => (hh d (by simpa only [Bx, mem_product, mem_Ico] using (mem_sdiff.1 hd).2)).2).trans (sum_le_sum_of_subset_of_nonneg sdiff_subset fun _ _ _ => div_nonneg (h0 _) (by simp))
  --> b : ∑ i ∈ Bx M \ Bx ↑R, h i ≤ ∑ i ∈ Bx M, h (i.1 / 2, i.2 / 2) / 8
  have c : ∑ d ∈ Bx M, h (d.1/2, d.2/2) ≤ 4 * ∑ d ∈ Bx M, h d := by
    rw [← sum_fiberwise_of_maps_to' (t := Bx M) (fun d => by simp only [Bx, mem_product, mem_Ico]; omega), mul_sum]
    --> ⊢ ∑ j ∈ Bx M, ∑ i ∈ Bx M with (i.1 / 2, i.2 / 2) = j, h j ≤ ∑ i ∈ Bx M, 4 * h i
    refine sum_le_sum fun d _ => ?_
    --> d : Site;  x✝ : d ∈ Bx M  ⊢ ∑ i ∈ Bx M with (i.1 / 2, i.2 / 2) = d, h d ≤ 4 * h d
    rw [sum_const, nsmul_eq_mul]
    --> ⊢ ↑(#({i ∈ Bx M | (i.1 / 2, i.2 / 2) = d})) * h d ≤ 4 * h d
    refine mul_le_mul_of_nonneg_right ?_ (h0 _)
    --> ⊢ ↑(#({i ∈ Bx M | (i.1 / 2, i.2 / 2) = d})) ≤ 4
    norm_cast
    --> ⊢ #({x ∈ Bx M | (x.1 / 2, x.2 / 2) = d}) ≤ 4
    exact (card_le_card (t := Ico (2*d.1) (2*d.1+2) ×ˢ Ico (2*d.2) (2*d.2+2)) fun e => by simp [Prod.ext_iff]; omega).trans (by simp)
  simp only [sum_sdiff_eq_sub (Bx_mono M0), ← sum_div] at a b
  --> a : ∑ i ∈ Bx M, w i - ∑ i ∈ Bx ↑R, w i ≤ ∑ i ∈ Bx M, h i - ∑ i ∈ Bx ↑R, h i
  --> b : ∑ i ∈ Bx M, h i - ∑ i ∈ Bx ↑R, h i ≤ (∑ i ∈ Bx M, h (i.1 / 2, i.2 / 2)) / 8
  rw [sum_add_distrib]
  --> ⊢ ∑ d ∈ A, w d ≤ ∑ x ∈ Bx ↑R, w x + ∑ x ∈ Bx ↑R, h x
  generalize Bx R = B at a b ⊢
  --> B : Finset Site;  a : ∑ i ∈ Bx M, w i - ∑ i ∈ B, w i ≤ ∑ i ∈ Bx M, h i - ∑ i ∈ B, h i
  --> b : ∑ i ∈ Bx M, h i - ∑ i ∈ B, h i ≤ (∑ i ∈ Bx M, h (i.1 / 2, i.2 / 2)) / 8
  --> ⊢ ∑ d ∈ A, w d ≤ ∑ x ∈ B, w x + ∑ x ∈ B, h x
  linarith only [a, b, c, sum_le_sum_of_subset_of_nonneg hM fun d _ _ => w0 d]
lemma Bx_sum (M : ℕ) (f : Site → ℝ) :  ∑ d ∈ Bx M, f d = ∑ x ∈ range (2*M), ∑ y ∈ range (2*M), f ((x:ℤ)-M, (y:ℤ)-M) := by
  have e (g : ℤ → ℝ) : ∑ d ∈ Ico (-M:ℤ) M, g d = ∑ x ∈ range (2*M), g (x-M) :=
    (sum_nbij' (fun x : ℕ => (x:ℤ)-M) (fun d => (d+M).toNat) (by simp; omega) (by simp; omega) (by simp) (by simp; omega) (by simp)).symm
  simp only [Bx, sum_product, e]
lemma mem_Bx {M d} : d ∈ Bx M ↔ (-M ≤ d.1 ∧ d.1 < M) ∧ -M ≤ d.2 ∧ d.2 < M := by simp [Bx]
end Up
end
end

/-! ## U5: the explicit crystal, its kinetic energy and moments -/
section
open Finset MvPolynomial
noncomputable section
namespace Up
open Lo
open Numerics (WW nq nK NE NJ NT FF QS NN cov mz GG LL up jb jr tj sl sp lev ka al be n2 Val pc sh tg gp)
def lin {M : Type} [AddCommGroup M] [Module ℝ M] (v : Ix → M) (i : Site) (p : ℕ) : M :=
  (if p = 1 ∨ p = 2 then 1 else 0 : ℝ) • v (i,p+1) + ∑ x ∈ range WW, ∑ y ∈ range WW, ∑ c ∈ range 2, FF p x y c • v ((i.1+x,i.2+y),c)
def zf (i : Site) (p : ℕ) : Po := lin X i p + mz p • 1
def Dz (i : Site) (p : ℕ) : Der := lin pderiv i p
def co (i : Site) (p : ℕ) (b : Ix) : ℝ := lin (dl b) i p
def cv (i j : Site) (p q : ℕ) : ℝ := lin (co i p) j q
lemma pdX (a b : Ix) : pderiv a (X b : Po) = dl b a • 1 := by by_cases h : b = a <;> simp [dl, h]
lemma DzX (i p b) : Dz i p (X b) = co i p b • 1 := by
  simp only [Dz, co, lin, Derivation.add_apply, Dsum, Derivation.smul_apply, pdX, add_smul, sum_smul, smul_assoc]
lemma Dzf {D : Der} {c : Ix → ℝ} (h : ∀ b, D (X b) = c b • 1) (j q) : D (zf j q) = lin c j q • 1 := by
  simp only [zf, lin, map_add, map_sum, Derivation.map_smul, h, add_smul, sum_smul, smul_assoc, D.map_one_eq_zero, smul_zero, add_zero]
lemma Dzz (i j p q) : Dz i p (zf j q) = cv i j p q • 1 := Dzf (DzX i p) j q
lemma ga : Ga (fun a : Ix => zf a.1 a.2) (fun a => Dz a.1 a.2) (fun a => mz a.2) fun a b => cv a.1 b.1 a.2 b.2 :=
  ⟨fun a => by rw [zf, add_sub_cancel_right]; exact .add (.rmul (.X _) _) (.sum fun _ => .sum fun _ => .sum fun _ => .rmul (.X _) _), fun _ _ => Dzz ..⟩
lemma cvs (i j p q) : cv i j p q = cv j i q p := by
  have a := ga.e2 (i,p) (j,q); rw [mul_comm, ga.e2] at a; /-> a : mz (j, q).2 * mz (i, p).2 + cv (j, q).1 (i, p).1 (j, q).2 (i, p).2 = mz (i, p).2 * mz (j, q).2 + cv (i, p).1 (j, q).1 (i, p).2 (j, q).2 -/ linarith only [a]
lemma co_eq (i p x y c) : co i p ((x,y),c) = (if (p = 1 ∨ p = 2) ∧ x = i.1 ∧ y = i.2 ∧ c = p+1 then 1 else 0) +
    if (i.1 ≤ x ∧ x < i.1+WW) ∧ (i.2 ≤ y ∧ y < i.2+WW) ∧ c < 2 then FF p (x-i.1).toNat (y-i.2).toNat c else 0 := by
  have e (x i : ℤ) (f : ℕ → ℝ) : ∑ k ∈ range WW, (if x = i+k then f k else 0) = if i ≤ x ∧ x < i+WW then f (x-i).toNat else 0 := by
    split_ifs
    --> h✝ : i ≤ x ∧ x < i + ↑WW  ⊢ (∑ k ∈ range WW, if x = i + ↑k then f k else 0) = f (x - i).toNat
    · rw [sum_eq_single_of_mem (x-i).toNat (by rw [mem_range]; omega) fun _ _ _ => if_neg (by omega), if_pos (by omega)]
    --> h✝ : ¬(i ≤ x ∧ x < i + ↑WW)  ⊢ (∑ k ∈ range WW, if x = i + ↑k then f k else 0) = 0
    · exact sum_eq_zero fun k hk => if_neg (by rw [mem_range] at hk; /-> k : ℕ;  hk : k < WW  ⊢ ¬x = i + ↑k -/ omega)
  rw [co, lin]; congr 1
  --> ⊢ (if p = 1 ∨ p = 2 then 1 else 0) • dl ((x, y), c) (i, p + 1) = if … then 1 else 0
  · simp only [dl, Prod.ext_iff, smul_eq_mul, ite_zero_mul_ite_zero, and_assoc, mul_one]
  --> ⊢ ∑ x_1 ∈ range WW, ∑ y_1 ∈ range WW, ∑ c_1 ∈ range 2, FF p x_1 y_1 c_1 • dl ((x, y), c) ((i.1 + ↑x_1, i.2 + ↑y_1), c_1) = …
  · simp [dl, ite_and, e]
lemma cv_eq {i j : Site} {X Y : ℕ} (h1 : j.1+WW = i.1+X) (h2 : j.2+WW = i.2+Y) (p q) : cv i j p q = cov X Y p q := by
  rw [cv, lin, Numerics.cov, add_comm]; congr 1
  --> ⊢ ∑ x ∈ range WW, ∑ y ∈ range WW, ∑ c ∈ range 2, FF q x y c • co i p ((j.1 + ↑x, j.2 + ↑y), c) = ∑ x ∈ range WW, ∑ y ∈ range WW, if WW ≤ x + X ∧ x + X < 2 * WW ∧ WW ≤ y + Y ∧ y + Y < 2 * WW then ∑ c ∈ range 2, FF p (x + X - WW) (y + Y - WW) c * FF q x y c else 0
  · refine sum_congr rfl fun x _ => sum_congr rfl fun y _ => ?_
    --> x : ℕ;  x✝¹ : x ∈ range WW;  y : ℕ;  x✝ : y ∈ range WW
    --> ⊢ ∑ c ∈ range 2, FF q x y c • co i p ((j.1 + ↑x, j.2 + ↑y), c) = if WW ≤ x + X ∧ x + X < 2 * WW ∧ WW ≤ y + Y ∧ y + Y < 2 * WW then ∑ c ∈ range 2, FF p (x + X - WW) (y + Y - WW) c * FF q x y c else 0
    rw [ite_sum_zero]
    --> ⊢ … = ∑ x_1 ∈ range 2, if … then FF p (x + X - WW) (y + Y - WW) x_1 * FF q x y x_1 else 0
    refine sum_congr rfl fun c hc => ?_
    --> c : ℕ;  hc : c ∈ range 2  ⊢ … = if … then FF p (x + X - WW) (y + Y - WW) c * FF q x y c else 0
    rw [mem_range] at hc
    --> hc : c < 2
    rw [co_eq, if_neg (by omega), zero_add, smul_eq_mul, mul_comm, ite_zero_mul]
    --> ⊢ (if (i.1 ≤ j.1 + ↑x ∧ j.1 + ↑x < i.1 + ↑WW) ∧ (i.2 ≤ j.2 + ↑y ∧ j.2 + ↑y < i.2 + ↑WW) ∧ c < 2 then FF p (j.1 + ↑x - i.1).toNat (j.2 + ↑y - i.2).toNat c * FF q x y c else 0) = …
    exact if_congr (by omega) (by congr 2 <;> omega) rfl
  --> ⊢ (if q = 1 ∨ q = 2 then 1 else 0) • co i p (j, q + 1) = if X = WW ∧ Y = WW ∧ p = q ∧ (p = 1 ∨ p = 2) then 1 else 0
  · erw [co_eq i p j.1 j.2]; /-> ⊢ (if q = 1 ∨ q = 2 then 1 else 0) • ((if (p = 1 ∨ p = 2) ∧ j.1 = i.1 ∧ j.2 = i.2 ∧ q + 1 = p + 1 then 1 else 0) + if (i.1 ≤ j.1 ∧ j.1 < i.1 + ↑WW) ∧ (i.2 ≤ j.2 ∧ j.2 < i.2 + ↑WW) ∧ q + 1 < 2 then FF p (j.1 - i.1).toNat (j.2 - i.2).toNat (q + 1) else 0) = … -/ split_ifs <;> first | omega | simp
lemma cv0 {i j : Site} (h : ¬ (i.1 ≤ j.1+WW ∧ j.1 < i.1+WW ∧ i.2 ≤ j.2+WW ∧ j.2 < i.2+WW)) (n : ¬ (j.1 = i.1 ∧ j.2 = i.2)) (p q) : cv i j p q = 0 := by
  rw [cv, lin, sum_eq_zero fun x hx => sum_eq_zero fun y hy => sum_eq_zero fun c _ => ?_]
  --> ⊢ (if q = 1 ∨ q = 2 then 1 else 0) • co i p (j, q + 1) + 0 = 0
  · erw [co_eq i p j.1 j.2]; /-> ⊢ (if q = 1 ∨ q = 2 then 1 else 0) • ((if (p = 1 ∨ p = 2) ∧ j.1 = i.1 ∧ j.2 = i.2 ∧ q + 1 = p + 1 then 1 else 0) + if (i.1 ≤ j.1 ∧ j.1 < i.1 + ↑WW) ∧ (i.2 ≤ j.2 ∧ j.2 < i.2 + ↑WW) ∧ q + 1 < 2 then FF p (j.1 - i.1).toNat (j.2 - i.2).toNat (q + 1) else 0) + 0 = 0 -/ split_ifs <;> first | omega | simp
  --> x : ℕ;  hx : x ∈ range WW;  y : ℕ;  hy : y ∈ range WW;  c : ℕ;  x✝ : c ∈ range 2
  --> ⊢ FF q x y c • co i p ((j.1 + ↑x, j.2 + ↑y), c) = 0
  · rw [mem_range] at hx hy; beta_reduce; rw [co_eq]; /-> hx : x < WW;  hy : y < WW  ⊢ FF q x y c • ((if (p = 1 ∨ p = 2) ∧ j.1 + ↑x = i.1 ∧ j.2 + ↑y = i.2 ∧ c = p + 1 then 1 else 0) + if (i.1 ≤ j.1 + ↑x ∧ j.1 + ↑x < i.1 + ↑WW) ∧ (i.2 ≤ j.2 + ↑y ∧ j.2 + ↑y < i.2 + ↑WW) ∧ c < 2 then FF p (j.1 + ↑x - i.1).toNat (j.2 + ↑y - i.2).toNat c else 0) = 0 -/ split_ifs <;> first | omega | simp
lemma cvi (i p q) : cv i i p q = cov WW WW p q := cv_eq rfl rfl p q
lemma Dz_eta (i p j b) (h : ¬ p < 3) : Dz i p (X (j,b+2)) = 0 := by
  erw [DzX, co_eq i p j.1 j.2, if_neg (by omega), if_neg (by omega)]; /-> ⊢ (0 + 0) • 1 = 0 -/ simp
lemma eta_z (i b j q) : pderiv (i,b+2) (zf j q) = (if j = i ∧ b < 2 ∧ q = b+1 then 1 else 0 : ℝ) • 1 := by
  rw [Dzf (pdX _)]; congr 1
  --> ⊢ lin (fun b_1 => dl b_1 (i, b + 2)) j q = if j = i ∧ b < 2 ∧ q = b + 1 then 1 else 0
  simp [lin, dl, sum_range_succ]; /-> ⊢ (if j = i ∧ q = b + 1 then if q = 1 ∨ q = 2 then 1 else 0 else 0) = if j = i ∧ b ≤ 1 ∧ q = b + 1 then 1 else 0 -/ grind
lemma Ezz (i j p q) : Ex (zf j q * zf i p) = mz p * mz q + cv i j p q := mul_comm (zf i p) _ ▸ ga.e2 (i,p) (j,q)
lemma Eqq (n m M L y z) : Ex (qf n m M y z * qf n m L y z) = ∑ p ∈ range n, ∑ q ∈ range m, ∑ r ∈ range n, ∑ s ∈ range m, M p q * (L r s * Ex (y p * z q * (y r * z s))) := by
  simp only [qf, sum_mul, smul_mul_assoc]; /-> ⊢ Ex (∑ x ∈ range n, ∑ x_1 ∈ range m, M x x_1 • (y x * z x_1 * ∑ p ∈ range n, ∑ q ∈ range m, L p q • (y p * z q))) = … -/ simp only [mul_sum, mul_smul_comm, map_sum, map_smul, smul_eq_mul]
lemma E4 {i j X Y} (h : ∀ p q, cv i j p q = cov X Y p q) (p q r s) : Ex (zf j p * zf i q * (zf j r * zf i s)) =
    GG X Y q p * GG X Y s r + GG WW WW p r * GG WW WW q s + GG X Y s p * GG X Y q r - 2*mz p*mz q*mz r*mz s := by
  refine (ga.e4 (j,p) (i,q) (j,r) (i,s)).trans ?_
  --> ⊢ Ex (zf (j, p).1 (j, p).2 * zf (i, q).1 (i, q).2) * Ex (zf (j, r).1 (j, r).2 * zf (i, s).1 (i, s).2) + Ex (zf (j, p).1 (j, p).2 * zf (j, r).1 (j, r).2) * Ex (zf (i, q).1 (i, q).2 * zf (i, s).1 (i, s).2) + Ex (zf (j, p).1 (j, p).2 * zf (i, s).1 (i, s).2) * Ex (zf (j, r).1 (j, r).2 * zf (i, q).1 (i, q).2) - 2 * mz (j, p).2 * mz (i, q).2 * mz (j, r).2 * mz (i, s).2 = …
  dsimp only
  --> ⊢ Ex (zf j p * zf i q) * Ex (zf j r * zf i s) + Ex (zf j p * zf j r) * Ex (zf i q * zf i s) + Ex (zf j p * zf i s) * Ex (zf j r * zf i q) - 2 * mz p * mz q * mz r * mz s = …
  rw [mul_comm (zf j p) (zf j r), mul_comm (zf i q) (zf i s)]; /-> ⊢ … + Ex (zf j r * zf j p) * Ex (zf i s * zf i q) + … - 2 * mz p * mz q * mz r * mz s = … -/ simp only [Ezz, h, cvi, Numerics.GG]
def uu (i : Site) (b : ℕ) : Po := qf nq nq (QS b) (zf i) (zf i)
def xi (i : Site) (a p : ℕ) : Po := ∑ q ∈ range nK, NN a p q • zf i q
def D0 (i : Site) (a : ℕ) : Der := ∑ p ∈ range nK, xi i a p • Dz i p
def S0 (i : Site) (a : ℕ) : Po := qf nK nK (NN a) (zf i) (zf i) - (∑ p ∈ range nK, ∑ q ∈ range nK, NN a p q * cv i i p q) • 1
lemma sc0 (i a) : Sc (D0 i a) (S0 i a) := by
  refine (congrArg (Sc _) ?_).mp (Sc.sum (s := range nK) fun p => (ga.s (i,p)).smul (xi i a p))
  --> ⊢ ∑ i_1 ∈ range nK, (xi i a i_1 * (zf (i, i_1).1 (i, i_1).2 - mz (i, i_1).2 • 1) - (Dz (i, i_1).1 (i, i_1).2) (xi i a i_1)) = S0 i a
  simp only [S0, qf, xi, sum_mul, map_sum, sum_smul, ← sum_sub_distrib]
  --> ⊢ ∑ x ∈ range nK, ∑ x_1 ∈ range nK, (NN a x x_1 • zf i x_1 * (zf i x - mz x • 1) - (Dz i x) (NN a x x_1 • zf i x_1)) = ∑ x ∈ range nK, ∑ x_1 ∈ range nK, (NN a x x_1 • (zf i x * zf i x_1) - (NN a x x_1 * cv i i x x_1) • 1)
  refine sum_congr rfl fun p _ => sum_congr rfl fun q _ => ?_
  --> p : ℕ;  x✝¹ : p ∈ range nK;  q : ℕ;  x✝ : q ∈ range nK
  --> ⊢ NN a p q • zf i q * (zf i p - mz p • 1) - (Dz i p) (NN a p q • zf i q) = NN a p q • (zf i p * zf i q) - (NN a p q * cv i i p q) • 1
  by_cases h : p = 0
  --> h : p = 0
  · simp [h, Numerics.NN]
  --> h : ¬p = 0
  · simp [Dzz, Numerics.mz, h, smul_smul, mul_comm]
lemma D0z (i a j r) : D0 i a (zf j r) = ∑ q ∈ range nK, (∑ p ∈ range nK, cv i j p r * NN a p q) • zf i q := by
  simp only [D0, Dsum, Derivation.smul_apply, Dzz, smul_eq_mul, mul_smul_comm, mul_one]
  --> ⊢ ∑ x ∈ range nK, cv i j x r • xi i a x = ∑ q ∈ range nK, (∑ p ∈ range nK, cv i j p r * NN a p q) • zf i q
  simp only [xi, sum_smul, smul_sum, smul_smul]; /-> ⊢ ∑ x ∈ range nK, ∑ x_1 ∈ range nK, (cv i j x r * NN a x x_1) • zf i x_1 = ∑ x ∈ range nK, ∑ i_1 ∈ range nK, (cv i j i_1 r * NN a i_1 x) • zf i x -/ rw [sum_comm]
def rho (i : Site) (a : ℕ) (j : Site) (b : ℕ) : Po := (if j = i ∧ b = a then 1 else 0 : ℝ) • 1 - D0 i a (uu j b)
def ofs (i : Site) (X Y : ℕ) : Site := (i.1+X-WW, i.2+Y-WW)
def D1 (i : Site) (a : ℕ) : Der := ∑ x ∈ range (2*WW), ∑ y ∈ range (2*WW), ∑ b ∈ range 2, ((up 1)⁻¹ • rho i a (ofs i x y) b) • pderiv (ofs i x y, b+2)
def S1 (i : Site) (a : ℕ) : Po := ∑ x ∈ range (2*WW), ∑ y ∈ range (2*WW), ∑ b ∈ range 2, ((up 1)⁻¹ • rho i a (ofs i x y) b) * X (ofs i x y, b+2)
lemma free {M : ℕ → ℕ → ℝ} (h : ∀ p, M 1 p = 0 ∧ M 2 p = 0 ∧ M p 1 = 0 ∧ M p 2 = 0) (n m i j k b) : pderiv (k,b+2) (qf n m M (zf j) (zf i)) = 0 := by
  simp only [qf, map_sum]
  --> ⊢ ∑ x ∈ range n, ∑ x_1 ∈ range m, (pderiv (k, b + 2)) (M x x_1 • (zf j x * zf i x_1)) = 0
  refine sum_eq_zero fun p _ => sum_eq_zero fun q _ => ?_
  --> p : ℕ;  x✝¹ : p ∈ range n;  q : ℕ;  x✝ : q ∈ range m
  --> ⊢ (pderiv (k, b + 2)) (M p q • (zf j p * zf i q)) = 0
  by_cases e : p = 1 ∨ p = 2 ∨ q = 1 ∨ q = 2
  --> e : p = 1 ∨ p = 2 ∨ q = 1 ∨ q = 2
  · rcases e with rfl | rfl | rfl | rfl <;> simp [h]
  --> e : ¬(p = 1 ∨ p = 2 ∨ q = 1 ∨ q = 2)
  rw [Derivation.map_smul, Derivation.leibniz, eta_z, eta_z, if_neg (by omega), if_neg (by omega)]; /-> ⊢ M p q • (zf j p • 0 • 1 + zf i q • 0 • 1) = 0 -/ simp
lemma rho_free (i a j c k b) : pderiv (k,b+2) (rho i a j c) = 0 := by
  have this (p) : cv i j p 0 = 0 := by simp [cv, lin, Numerics.FF]
  rw [rho, uu, Dqf' (D0z i a j), map_sub, free fun p => ?_, Derivation.map_smul]; /-> ⊢ (if j = i ∧ c = a then 1 else 0) • (pderiv (k, b + 2)) 1 - 0 = 0 -/ simp
  --> p : ℕ
  --> ⊢ ∑ r ∈ range nq, (QS c 1 r + QS c r 1) * ∑ p_1 ∈ range nK, cv i j p_1 r * NN a p_1 p = 0 ∧ ∑ r ∈ range nq, (QS c 2 r + QS c r 2) * ∑ p_1 ∈ range nK, cv i j p_1 r * NN a p_1 p = 0 ∧ ∑ r ∈ range nq, (QS c p r + QS c r p) * ∑ p ∈ range nK, cv i j p r * NN a p 1 = 0 ∧ ∑ r ∈ range nq, (QS c p r + QS c r p) * ∑ p ∈ range nK, cv i j p r * NN a p 2 = 0
  refine ⟨?_, ?_, by simp [Numerics.NN]⟩ <;> simp [Numerics.QS, add_mul, sum_add_distrib, ite_and, this]
lemma sc1 (i a) : Sc (D1 i a) (S1 i a) := .sum fun x => .sum fun y => .sum fun b => by
  --> ⊢ Sc (((up 1)⁻¹ • rho i a (ofs i x y) b) • pderiv (ofs i x y, b + 2)) ((up 1)⁻¹ • rho i a (ofs i x y) b * X (ofs i x y, b + 2))
  simpa only [Derivation.map_smul, rho_free, smul_zero, sub_zero] using (Sc.X (ofs i x y, b+2)).smul ((up 1)⁻¹ • rho i a (ofs i x y) b)
lemma res_eq (i a x y b) : Ex (rho i a (ofs i x y) b * rho i a (ofs i x y) b) = Numerics.res x y a b := by
  have h := cv_eq (i := i) (j := ofs i x y) (X := x) (Y := y) (by simp [ofs]) (by simp [ofs])
  --> h : ∀ (p q : ℕ), cv i (ofs i x y) p q = cov x y p q
  have e : (ofs i x y = i ∧ b = a) ↔ x = WW ∧ y = WW ∧ b = a := by simp only [ofs, Prod.ext_iff]; /-> ⊢ (i.1 + ↑x - ↑WW = i.1 ∧ i.2 + ↑y - ↑WW = i.2) ∧ b = a ↔ x = WW ∧ y = WW ∧ b = a -/ omega
  have f (d : ℝ) (P : Po) : Ex ((d • 1-P)*(d • 1-P)) = d^2 - 2*d*Ex P + Ex (P*P) := by simp [mul_sub, sub_mul]; /-> ⊢ d * d - d * Ex P - (d * Ex P - Ex (P * P)) = d ^ 2 - 2 * d * Ex P + Ex (P * P) -/ ring
  obtain ⟨M, hM⟩ : ∃ M : ℕ → ℕ → ℝ, ∀ p q, ∑ r ∈ range nq, (QS b p r + QS b r p) * ∑ k ∈ range nK, cov x y k r * NN a k q = M p q := ⟨_, fun _ _ => rfl⟩
  simp only [rho, f, uu, Dqf' (D0z i a _), h, e, Eqq, E4 h, Numerics.res, Numerics.LL, hM]
  have g : Ex (qf nq nK M (zf (ofs i x y)) (zf i)) = ∑ p ∈ range nq, ∑ q ∈ range nK, M p q * GG x y q p := by simp [qf, Ezz, h, Numerics.GG]
  have k (d t A B m : ℝ) (h : A = t*t+B-m*m*2) : d^2-2*d*t+A = (d-t)^2+B-2*m^2 := by rw [h]; /-> ⊢ d ^ 2 - 2 * d * t + (t * t + B - m * m * 2) = (d - t) ^ 2 + B - 2 * m ^ 2 -/ ring
  erw [g]; apply k
  simp only [sum_mul, ← sum_add_distrib, ← sum_sub_distrib]
  iterate 2 refine sum_congr rfl fun _ _ => ?_
  --> x✝² : x✝³ ∈ range nq;  x✝ : x✝¹ ∈ range nK  ⊢ (long)
  simp only [mul_sum, sum_mul, ← sum_add_distrib, ← sum_sub_distrib]
  iterate 2 refine sum_congr rfl fun _ _ => ?_
  --> x✝⁶ : x✝⁷ ∈ range nq;  x✝⁴ : x✝⁵ ∈ range nK
  --> ⊢ M x✝⁷ x✝⁵ * (M x✝³ x✝¹ * (GG x y x✝⁵ x✝⁷ * GG x y x✝¹ x✝³ + GG WW WW x✝⁷ x✝³ * GG WW WW x✝⁵ x✝¹ + GG x y x✝¹ x✝⁷ * GG x y x✝⁵ x✝³ - 2 * mz x✝⁷ * mz x✝⁵ * mz x✝³ * mz x✝¹)) = M x✝⁷ x✝⁵ * GG x y x✝⁵ x✝⁷ * (M x✝³ x✝¹ * GG x y x✝¹ x✝³) + M x✝⁷ x✝⁵ * (GG WW WW x✝⁷ x✝³ * (M x✝³ x✝¹ * GG WW WW x✝⁵ x✝¹) + GG x y x✝⁵ x✝³ * (M x✝³ x✝¹ * GG x y x✝¹ x✝⁷)) - M x✝⁷ x✝⁵ * (mz x✝⁷ * mz x✝⁵) * (M x✝³ x✝¹ * (mz x✝³ * mz x✝¹)) * 2
  ring
lemma kin_eq (i a) : Ex ((S0 i a + S1 i a)^2) = Numerics.kin a := by
  have f (k b) : pderiv (k,b+2) (S0 i a) = 0 := by rw [S0, map_sub, free (by simp [Numerics.NN])]; /-> ⊢ 0 - (pderiv (k, b + 2)) ((∑ p ∈ range nK, ∑ q ∈ range nK, NN a p q * cv i i p q) • 1) = 0 -/ simp
  have g : D1 i a (S0 i a) = 0 := by simp [D1, Dsum, f]
  rw [show (S0 i a + S1 i a)^2 = S0 i a * S0 i a + (S0 i a + S0 i a + S1 i a) * S1 i a by ring, map_add, (sc0 i a).ex, (sc1 i a).ex]
  --> ⊢ Ex ((D0 i a) (S0 i a)) + Ex ((D1 i a) (S0 i a + S0 i a + S1 i a)) = Numerics.kin a
  refine congrArg₂ (·+·) ?_ ?_
  --> ⊢ Ex ((D0 i a) (S0 i a)) = ∑ p ∈ range nK, ∑ q ∈ range nK, (∑ r ∈ range nK, (NN a p r + NN a r p) * (fun r q => ∑ p ∈ range nK, cov WW WW p r * NN a p q) r q) * GG WW WW p q
  · rw [S0, map_sub, Dqf' (D0z i a i)]
    --> ⊢ Ex (qf nK nK (fun p q => ∑ r ∈ range nK, (NN a p r + NN a r p) * ∑ p ∈ range nK, cv i i p r * NN a p q) (zf i) (zf i) - (D0 i a) ((∑ p ∈ range nK, ∑ q ∈ range nK, NN a p q * cv i i p q) • 1)) = …
    have this (p q) : Ex (zf i p * zf i q) = GG WW WW p q := by rw [mul_comm, Ezz, cvi]; /-> ⊢ mz p * mz q + cov WW WW p q = GG WW WW p q -/ rfl
    simp [qf, this, cvi]
  --> ⊢ … = ∑ X ∈ range (2 * WW), ∑ Y ∈ range (2 * WW), ∑ b ∈ range 2, Numerics.res X Y a b / up 1 ^ 2
  simp only [map_add, g, zero_add, S1, map_sum]
  --> ⊢ ∑ x ∈ range (2 * WW), ∑ x_1 ∈ range (2 * WW), ∑ x_2 ∈ range 2, Ex ((D1 i a) ((up 1)⁻¹ • rho i a (ofs i x x_1) x_2 * X (ofs i x x_1, x_2 + 2))) = …
  refine sum_congr rfl fun x hx => sum_congr rfl fun y hy => sum_congr rfl fun b hb => ?_
  --> x : ℕ;  hx : x ∈ range (2 * WW);  y : ℕ;  hy : y ∈ range (2 * WW);  b : ℕ;  hb : b ∈ range 2
  --> ⊢ Ex ((D1 i a) ((up 1)⁻¹ • rho i a (ofs i x y) b * X (ofs i x y, b + 2))) = Numerics.res x y a b / up 1 ^ 2
  have e (u v) : ofs i x y = ofs i u v ↔ x = u ∧ y = v := by simp [ofs]
  simp [D1, Dsum, rho_free, Pi.single_apply, e, ite_and, hx, hy, hb, res_eq, -mem_range]; /-> ⊢ (up 1)⁻¹ * ((up 1)⁻¹ * Numerics.res x y a b) = Numerics.res x y a b / up 1 ^ 2 -/ ring
lemma QSs (b p q) : QS b p q = QS b q p := by
  unfold Numerics.QS; /-> ⊢ (if p = 1 ∨ p = 2 ∨ q = 1 ∨ q = 2 then 0 else Numerics.Q0 b p q + Numerics.Q0 b q p) + ((if p = 0 ∧ q = b + 1 then up 1 / 2 else 0) + if q = 0 ∧ p = b + 1 then up 1 / 2 else 0) = (if q = 1 ∨ q = 2 ∨ p = 1 ∨ p = 2 then 0 else Numerics.Q0 b q p + Numerics.Q0 b p q) + ((if q = 0 ∧ p = b + 1 then up 1 / 2 else 0) + if p = 0 ∧ q = b + 1 then up 1 / 2 else 0) -/ exact congrArg₂ _ (if_congr (by omega) rfl (add_comm ..)) (add_comm ..)
lemma Du (F : Facts) (i a j b) (hb : b < 2) : (D0 i a + D1 i a) (uu j b) = if j = i ∧ b = a then 1 else 0 := by
  obtain ⟨-, -, c0, -, -, q2, ⟨W0, -⟩, -⟩ := F.2.2.2.1.1
  --> c0 : 0 < up 1;  q2 : 2 < nq;  W0 : 0 < WW
  suffices D1 i a (uu j b) = rho i a j b by simp [this, rho]
  have e (k c) : pderiv (k,c+2) (uu j b) = if j = k ∧ c = b then up 1 • 1 else 0 := by
    have z : zf j 0 = 1 := by simp [zf, lin, Numerics.FF, Numerics.mz]
    simp only [uu, Dqf, eta_z]
    --> ⊢ ∑ x ∈ range nq, ∑ x_1 ∈ range nq, (QS b x x_1 + QS b x_1 x) • (zf j x * (if j = k ∧ c < 2 ∧ x_1 = c + 1 then 1 else 0) • 1) = …
    by_cases h : j = k; swap; /-> h : ¬j = k -/ simp [h]
    --> h : j = k
    subst h
    --> ⊢ ∑ x ∈ range nq, ∑ x_1 ∈ range nq, (QS b x x_1 + QS b x_1 x) • (zf j x * (if j = j ∧ c < 2 ∧ x_1 = c + 1 then 1 else 0) • 1) = if j = j ∧ c = b then up 1 • 1 else 0
    by_cases hc : c < 2; swap; /-> hc : ¬c < 2 -/ simp [hc, show c ≠ b by omega]
    --> hc : c < 2
    interval_cases b <;> interval_cases c <;> simp [q2, show 1 < nq by omega] <;> simp [Numerics.QS, ite_add_ite, show 0 < nq by omega, z]
  simp only [D1, Dsum, Derivation.smul_apply, e]
  --> ⊢ (∑ x ∈ range (2 * WW), ∑ x_1 ∈ range (2 * WW), ∑ x_2 ∈ range 2, ((up 1)⁻¹ • rho i a (ofs i x x_1) x_2) • if j = ofs i x x_1 ∧ x_2 = b then up 1 • 1 else 0) = rho i a j b
  by_cases h : i.1 ≤ j.1+WW ∧ j.1 < i.1+WW ∧ i.2 ≤ j.2+WW ∧ j.2 < i.2+WW
  --> h : i.1 ≤ j.1 + ↑WW ∧ j.1 < i.1 + ↑WW ∧ i.2 ≤ j.2 + ↑WW ∧ j.2 < i.2 + ↑WW
  · obtain ⟨x, y, hx, hy, rfl⟩ : ∃ x y, x < 2*WW ∧ y < 2*WW ∧ j = ofs i x y := ⟨(j.1+WW-i.1).toNat, (j.2+WW-i.2).toNat, by simp only [ofs, Prod.ext_iff]; /-> ⊢ (j.1 + ↑WW - i.1).toNat < 2 * WW ∧ (j.2 + ↑WW - i.2).toNat < 2 * WW ∧ j.1 = i.1 + ↑(j.1 + ↑WW - i.1).toNat - ↑WW ∧ j.2 = i.2 + ↑(j.2 + ↑WW - i.2).toNat - ↑WW -/ omega⟩
    --> ⊢ (∑ x_1 ∈ range (2 * WW), ∑ x_2 ∈ range (2 * WW), ∑ x_3 ∈ range 2, ((up 1)⁻¹ • rho i a (ofs i x_1 x_2) x_3) • if ofs i x y = ofs i x_1 x_2 ∧ x_3 = b then up 1 • 1 else 0) = rho i a (ofs i x y) b
    have e (u v) : ofs i x y = ofs i u v ↔ x = u ∧ y = v := by simp [ofs]
    simp [e, ite_and, hx, hy, hb, c0.ne']
  --> h : ¬(i.1 ≤ j.1 + ↑WW ∧ j.1 < i.1 + ↑WW ∧ i.2 ≤ j.2 + ↑WW ∧ j.2 < i.2 + ↑WW)
  · rw [sum_eq_zero fun x hx => sum_eq_zero fun y hy => sum_eq_zero fun c _ => ?_]
    --> ⊢ 0 = rho i a j b
    · rw [rho, if_neg (by rintro ⟨rfl, -⟩; omega), uu, Dqf' (D0z i a j)]; /-> ⊢ 0 = 0 • 1 - qf nq nK (fun p q => ∑ r ∈ range nq, (QS b p r + QS b r p) * ∑ p ∈ range nK, cv i j p r * NN a p q) (zf j) (zf i) -/ simp [cv0 h (by omega), qf]
    --> x : ℕ;  hx : x ∈ range (2 * WW);  y : ℕ;  hy : y ∈ range (2 * WW);  c : ℕ;  x✝ : c ∈ range 2
    --> ⊢ (((up 1)⁻¹ • rho i a (ofs i x y) c) • if j = ofs i x y ∧ c = b then up 1 • 1 else 0) = 0
    · rw [if_neg (by simp only [ofs, Prod.ext_iff, mem_range] at hx hy ⊢; omega), smul_zero]
lemma var_eq (i a b) : Ex (uu i a * uu i b) = Numerics.var a b := by simp only [uu, Eqq, E4 (cvi i)]; /-> ⊢ ∑ x ∈ range nq, ∑ x_1 ∈ range nq, ∑ x_2 ∈ range nq, ∑ x_3 ∈ range nq, QS a x x_1 * (QS b x_2 x_3 * (GG WW WW x_1 x * GG WW WW x_3 x_2 + GG WW WW x x_2 * GG WW WW x_1 x_3 + GG WW WW x_3 x * GG WW WW x_1 x_2 - 2 * mz x * mz x_1 * mz x_2 * mz x_3)) = Numerics.var a b -/ rfl
lemma mean_eq (i j b) : Ex (uu i b) = Ex (uu j b) := by simp [uu, qf, Ezz, cvi]
def od (X Y : ℕ) : Site := ((X:ℤ)-2000, (Y:ℤ)-2000)
def jd (j : ℕ) : Site := od (jb j 0) (jb j 1)
def ru (i : Site) (j b : ℕ) : Po := Numerics.rot j b 0 • uu i 0 + Numerics.rot j b 1 • uu i 1
lemma ru_eq (i j b) : ru i j b = qf nq nq (Numerics.QR j b) (zf i) (zf i) := by
  simp only [ru, uu, qf, Numerics.QR, add_smul, sum_add_distrib, smul_sum, smul_smul]
lemma QRs (j b p q) : Numerics.QR j b p q = Numerics.QR j b q p := by simp only [Numerics.QR, QSs _ p q]
def XJ (i : Site) (j b : ℕ) : Po := ka j b • 1 + be j • ru i j b + al j • ru (i+jd j) j b
def SJ (i : Site) (j : ℕ) : Po := XJ i j 0^2 + XJ i j 1^2
def PJ (i : Site) (j : ℕ) : Po := ∑ n ∈ range (jb j 2), pc j n • SJ i j^n
def toM (f : ℕ → ℕ → ℝ) : Matrix (Fin n2) (Fin n2) ℝ := .of fun p q => f p q
lemma slots (F : Facts) : ∀ s < lev 6, toM (Numerics.S6 s) = toM (Numerics.HH (sl s 0))^sl s 1 := by
  let G (l) (S : ℕ → ℕ → ℕ → ℝ) := ∀ s < lev l, toM (S s) = toM (Numerics.HH (sl s 0))^sl s 1
  have st {l S} (h : G l S) (hl : l < 6) : G (l+1) fun s p q => if s < lev l then S s p q else ∑ r ∈ range n2, S (sl (s-lev l+lev l) 2) p r * S (sl (s-lev l+lev l) 3) r q := by
    intro s hs
    --> s : ℕ;  hs : s < lev (l + 1)  ⊢ toM ((fun s p q => …) s) = toM (Numerics.HH (sl s 0)) ^ sl s 1
    by_cases e : s < lev l
    --> e : s < lev l
    · simp only [if_pos e]; /-> ⊢ (toM fun p q => S s p q) = toM (Numerics.HH (sl s 0)) ^ sl s 1 -/ exact h s e
    --> e : ¬s < lev l
    obtain ⟨a, b, c, d, f⟩ := (F.2.2.2.1.2.2.1 l hl s hs).resolve_left e
    --> a : sl s 2 < lev l;  b : sl s 3 < lev l;  c : sl (sl s 2) 0 = sl s 0;  d : sl (sl s 3) 0 = sl s 0
    --> f : sl (sl s 2) 1 + sl (sl s 3) 1 = sl s 1
    rw [← f, pow_add]; nth_rw 1 [← c]; rw [← d, ← h _ a, ← h _ b]
    --> ⊢ … = toM (S (sl s 2)) * toM (S (sl s 3))
    ext; /-> i✝ j✝ : Fin n2  ⊢ toM … i✝ j✝ = (toM (S (sl s 2)) * toM (S (sl s 3))) i✝ j✝ -/ simp [toM, e, Nat.sub_add_cancel (not_lt.1 e), Matrix.mul_apply, sum_range]
  have h0 : G 0 Numerics.S0 := fun s hs => by
    --> s : ℕ;  hs : s < lev 0  ⊢ toM (Numerics.S0 s) = toM (Numerics.HH (sl s 0)) ^ sl s 1
    have := F.2.2.2.1.2.1 s hs
    --> this : sl s 1 < 2
    obtain h | h : sl s 1 = 0 ∨ sl s 1 = 1 := by omega
    all_goals ext; simp [toM, Numerics.S0, h, Matrix.one_apply, Fin.val_inj]
  have h1 : G 1 Numerics.S1 := st h0 (by decide)
  have h2 : G 2 Numerics.S2 := st h1 (by decide)
  have h3 : G 3 Numerics.S3 := st h2 (by decide)
  have h4 : G 4 Numerics.S4 := st h3 (by decide)
  have h5 : G 5 Numerics.S5 := st h4 (by decide)
  exact st h5 (by decide)
lemma mom_eq (F : Facts) (i t) (ht : t < NT) (hj : tj t < NJ) (n) (hn : n ≤ Numerics.dg t) :
    Ex ((∑ b ∈ range 2, Numerics.dr t b • XJ i (tj t) b)^n) / n.factorial = Numerics.Mom t n := by
  let f (p : Fin n2) : Ix := if p.val < nq then (i,p) else (i+jd (tj t), p-nq)
  have bd := (F.2.2.2.1.2.2.2.2.1 _ hj).1
  --> bd : 1968 ≤ jb (tj t) 0 ∧ jb (tj t) 0 ≤ 2032 ∧ jb (tj t) 1 ≤ 2032 ∧ (2000 < jb (tj t) 1 ∨ jb (tj t) 1 = 2000 ∧ 2000 < jb (tj t) 0)
  have c1 (p q) : cv i (i+jd (tj t)) p q = Numerics.covJ (tj t) p q := by
    unfold Numerics.covJ; split_ifs
    --> h✝ : 2000 ≤ jb (tj t) 0 + WW ∧ jb (tj t) 0 < 2000 + WW ∧ 2000 ≤ jb (tj t) 1 + WW ∧ jb (tj t) 1 < 2000 + WW
    --> ⊢ cv i (i + jd (tj t)) p q = cov (jb (tj t) 0 + WW - 2000) (jb (tj t) 1 + WW - 2000) p q
    · apply cv_eq <;> dsimp [jd, od] <;> omega
    --> h✝ : ¬(2000 ≤ jb (tj t) 0 + WW ∧ jb (tj t) 0 < 2000 + WW ∧ 2000 ≤ jb (tj t) 1 + WW ∧ jb (tj t) 1 < 2000 + WW)
    --> ⊢ cv i (i + jd (tj t)) p q = 0
    · apply cv0 <;> dsimp [jd, od] <;> omega
  have c2 (p q) : cv (f p).1 (f q).1 (f p).2 (f q).2 = Numerics.CV (tj t) p q := by
    unfold f Numerics.CV; /-> ⊢ cv (if ↑p < nq then (i, ↑p) else (i + jd (tj t), ↑p - nq)).1 (if ↑q < nq then (i, ↑q) else (i + jd (tj t), ↑q - nq)).1 (if ↑p < nq then (i, ↑p) else (i + jd (tj t), ↑p - nq)).2 (if ↑q < nq then (i, ↑q) else (i + jd (tj t), ↑q - nq)).2 = if ↑p < nq then if ↑q < nq then cov WW WW ↑p ↑q else Numerics.covJ (tj t) (↑p) (↑q - nq) else if ↑q < nq then Numerics.covJ (tj t) (↑q) (↑p - nq) else cov WW WW (↑p - nq) (↑q - nq) -/ split_ifs <;> simp only [cvi, c1, cvs (i+_) i]
  have c3 (p) : mz (f p).2 = Numerics.m2 p := by unfold f Numerics.m2; /-> ⊢ mz (if ↑p < nq then (i, ↑p) else (i + jd (tj t), ↑p - nq)).2 = if ↑p < nq then mz ↑p else mz (↑p - nq) -/ split_ifs <;> rfl
  have c4 (b) : XJ i (tj t) b = ∑ p : Fin n2, ∑ q : Fin n2, Numerics.AB (tj t) b p q • (zf (f p).1 (f p).2 * zf (f q).1 (f q).2) := by
    let y (p : ℕ) := if p < nq then zf i p else zf (i+jd (tj t)) (p-nq)
    have e (p) : zf (f p).1 (f p).2 = y p := by unfold f y; /-> ⊢ zf (if ↑p < nq then (i, ↑p) else (i + jd (tj t), ↑p - nq)).1 (if ↑p < nq then (i, ↑p) else (i + jd (tj t), ↑p - nq)).2 = if ↑p < nq then zf i ↑p else zf (i + jd (tj t)) (↑p - nq) -/ split_ifs <;> rfl
    refine Eq.trans (b := ∑ p ∈ range n2, ∑ q ∈ range n2, Numerics.AB (tj t) b p q • (y p * y q)) ?_ (by simp only [sum_range, e])
    --> ⊢ XJ i (tj t) b = ∑ p ∈ range n2, ∑ q ∈ range n2, Numerics.AB (tj t) b p q • (y p * y q)
    have z : zf i 0 = 1 := by simp [zf, lin, Numerics.FF, Numerics.mz]
    have : NeZero nq := ⟨by have := F.2.2.2.1.1.2.2.2.2.2.1; /-> this : 2 < nq  ⊢ nq ≠ 0 -/ omega⟩
    simp only [Numerics.n2, sum_range_add]
    --> ⊢ XJ i (tj t) b = ∑ p ∈ range nq, (∑ q ∈ range nq, … + ∑ x ∈ range nq, Numerics.AB (tj t) b p (nq + x) • (y p * y (nq + x))) + ∑ x ∈ range nq, (∑ q ∈ range nq, Numerics.AB (tj t) b (nq + x) q • (y (nq + x) * y q) + ∑ x_1 ∈ range nq, Numerics.AB (tj t) b (nq + x) (nq + x_1) • (y (nq + x) * y (nq + x_1)))
    simp [sum_range, Numerics.AB, y, XJ, ru_eq, qf, add_smul, sum_add_distrib, smul_sum, smul_smul, Numerics.mz, ite_and, z]
  have R := (ga.comp f).mom (A := toM (Numerics.AA t)) (H := toM (Numerics.HH t)) (Z := ∑ b ∈ range 2, Numerics.dr t b • XJ i (tj t) b) ?_ ?_ ?_ ?_
  --> R : ∀ (n : ℕ), Ex ((∑ b ∈ range 2, Numerics.dr t b • XJ i (tj t) b) ^ (n + 1)) / ↑(n + 1).factorial = (∑ k ∈ range (n + 1), ((toM (Numerics.HH t) ^ (k + 1)).trace / 2 + (↑k + 1) * Matrix.vecMul (fun p => mz (f p).2) (toM (Numerics.AA t)) ⬝ᵥ (toM (Numerics.HH t) ^ k).mulVec fun p => mz (f p).2) * (Ex ((∑ b ∈ range 2, Numerics.dr t b • XJ i (tj t) b) ^ (n - k)) / ↑(n - k).factorial)) / (↑n + 1)
  · induction n using Nat.strong_induction_on with | _ n ih
    --> ih : ∀ m < n, m ≤ Numerics.dg t → Ex ((∑ b ∈ range 2, Numerics.dr t b • XJ i (tj t) b) ^ m) / ↑m.factorial = Numerics.Mom t m
    rw [Numerics.Mom]
    --> ⊢ … = if n = 0 then 1 else if Numerics.dg t < n then 0 else (∑ k ∈ range n, Numerics.ck t k * Numerics.Mom t (n - 1 - k)) / ↑n
    rcases n with _ | n
    --> ih : ∀ m < 0, m ≤ Numerics.dg t → Ex ((∑ b ∈ range 2, Numerics.dr t b • XJ i (tj t) b) ^ m) / ↑m.factorial = Numerics.Mom t m
    --> hn : 0 ≤ Numerics.dg t
    --> ⊢ Ex (… ^ 0) / ↑(Nat.factorial 0) = if 0 = 0 then 1 else if Numerics.dg t < 0 then 0 else (∑ k ∈ range 0, Numerics.ck t k * Numerics.Mom t (0 - 1 - k)) / ↑0
    · simp
    --> ih : ∀ m < n + 1, …;  hn : n + 1 ≤ Numerics.dg t
    --> ⊢ Ex (… ^ (n + 1)) / ↑(n + 1).factorial = if n + 1 = 0 then 1 else if Numerics.dg t < n + 1 then 0 else (∑ k ∈ range (n + 1), Numerics.ck t k * Numerics.Mom t (n + 1 - 1 - k)) / ↑(n + 1)
    rw [R, if_neg (by simp), if_neg (by omega), Nat.cast_succ]; congr 1
    --> ⊢ ∑ k ∈ range (n + 1), ((toM (Numerics.HH t) ^ (k + 1)).trace / 2 + (↑k + 1) * Matrix.vecMul (fun p => mz (f p).2) (toM (Numerics.AA t)) ⬝ᵥ (toM (Numerics.HH t) ^ k).mulVec fun p => mz (f p).2) * (Ex (… ^ (n - k)) / ↑(n - k).factorial) = ∑ k ∈ range (n + 1), …
    refine sum_congr rfl fun k hk => ?_
    --> k : ℕ;  hk : k ∈ range (n + 1)
    --> ⊢ ((toM (Numerics.HH t) ^ (k + 1)).trace / 2 + (↑k + 1) * Matrix.vecMul (fun p => mz (f p).2) (toM (Numerics.AA t)) ⬝ᵥ (toM (Numerics.HH t) ^ k).mulVec fun p => mz (f p).2) * (Ex ((∑ b ∈ range 2, Numerics.dr t b • XJ i (tj t) b) ^ (n - k)) / ↑(n - k).factorial) = Numerics.ck t k * Numerics.Mom t (n + 1 - 1 - k)
    rw [mem_range] at hk
    --> hk : k < n + 1
    rw [ih _ (by omega) (by omega), Numerics.ck, if_pos (by omega), Nat.add_sub_cancel]; congr 1
    --> ⊢ … = (∑ p ∈ range n2, ∑ q ∈ range n2, Numerics.S6 (sp t (k + 1) 0) p q * Numerics.S6 (sp t (k + 1) 1) q p) / 2 + (↑k + 1) * ∑ r ∈ range n2, (∑ p ∈ range n2, Numerics.mA t p * Numerics.S6 (sp t k 0) p r) * ∑ q ∈ range n2, Numerics.S6 (sp t k 1) r q * Numerics.m2 q
    have s (k) (hk : k < Numerics.dg t+1) : toM (Numerics.HH t)^k = toM (Numerics.S6 (sp t k 0)) * toM (Numerics.S6 (sp t k 1)) := by
      obtain ⟨a, b, c, d, e⟩ := F.2.2.2.1.2.2.2.1 t ht k hk
      --> a : sp t k 0 < lev 6;  b : sp t k 1 < lev 6;  c : sl (sp t k 0) 0 = t;  d : sl (sp t k 1) 0 = t
      --> e : sl (sp t k 0) 1 + sl (sp t k 1) 1 = k
      rw [slots F _ a, slots F _ b, c, d, ← pow_add, e]
    rw [s _ (by omega), s _ (by omega), ← Matrix.mulVec_mulVec, Matrix.dotProduct_mulVec]
    --> ⊢ ((toM (Numerics.S6 (sp t (k + 1) 0)) * toM (Numerics.S6 (sp t (k + 1) 1))).trace / 2 + (↑k + 1) * Matrix.vecMul (Matrix.vecMul (fun p => mz (f p).2) (toM (Numerics.AA t))) (toM (Numerics.S6 (sp t k 0))) ⬝ᵥ (toM (Numerics.S6 (sp t k 1))).mulVec fun p => mz (f p).2) = …
    simp only [c3, sum_range, Numerics.mA]; /-> ⊢ (… + (↑k + 1) * Matrix.vecMul (Matrix.vecMul (fun p => Numerics.m2 ↑p) (toM (Numerics.AA t))) (toM (Numerics.S6 (sp t k 0))) ⬝ᵥ … fun p => Numerics.m2 ↑p) = (∑ i, ∑ i_1, Numerics.S6 (sp t (k + 1) 0) ↑i ↑i_1 * Numerics.S6 (sp t (k + 1) 1) ↑i_1 ↑i) / 2 + (↑k + 1) * ∑ i, (∑ i_1, (∑ i, Numerics.m2 ↑i * Numerics.AA t ↑i ↑i_1) * Numerics.S6 (sp t k 0) ↑i_1 ↑i) * ∑ i_1, Numerics.S6 (sp t k 1) ↑i ↑i_1 * Numerics.m2 ↑i_1 -/ rfl
  --> ⊢ (toM (Numerics.AA t)).transpose = toM (Numerics.AA t)
  · ext p q
    --> p q : Fin n2  ⊢ (toM (Numerics.AA t)).transpose p q = toM (Numerics.AA t) p q
    suffices ∀ b, Numerics.AB (tj t) b q p = Numerics.AB (tj t) b p q by simp [toM, Numerics.AA, this]
    intro b
    --> b : ℕ
    unfold Numerics.AB; /-> ⊢ (if ↑q < nq then if ↑p < nq then ka (tj t) b * mz (↑q + ↑p) + be (tj t) * Numerics.QR (tj t) b ↑q ↑p else 0 else if ↑p < nq then 0 else al (tj t) * Numerics.QR (tj t) b (↑q - nq) (↑p - nq)) = if ↑p < nq then if ↑q < nq then ka (tj t) b * mz (↑p + ↑q) + be (tj t) * Numerics.QR (tj t) b ↑p ↑q else 0 else if ↑q < nq then 0 else al (tj t) * Numerics.QR (tj t) b (↑p - nq) (↑q - nq) -/ split_ifs <;> first | rfl | rw [QRs] <;> rw [add_comm q.val]
  --> ⊢ (Matrix.of fun p q => cv (f p).1 (f q).1 (f p).2 (f q).2).transpose = Matrix.of fun p q => cv (f p).1 (f q).1 (f p).2 (f q).2
  · ext p q; /-> p q : Fin n2  ⊢ … p q = Matrix.of (fun p q => cv (f p).1 (f q).1 (f p).2 (f q).2) p q -/ exact cvs ..
  --> ⊢ toM (Numerics.HH t) = 2 • ((Matrix.of fun p q => cv (f p).1 (f q).1 (f p).2 (f q).2) * toM (Numerics.AA t))
  · ext p q; /-> p q : Fin n2  ⊢ toM (Numerics.HH t) p q = (2 • …) p q -/ simp [c2, toM, Numerics.HH, Matrix.mul_apply, sum_range]
  --> ⊢ ∑ b ∈ range 2, Numerics.dr t b • XJ i (tj t) b = ∑ p, ∑ q, toM (Numerics.AA t) p q • (zf (f p).1 (f p).2 * zf (f q).1 (f q).2)
  · simp only [c4, toM, Matrix.of_apply, Numerics.AA, sum_smul, smul_sum, smul_smul, sum_comm (s := range 2)]
lemma eval_SJ (w i j) : eval w (SJ i j) = eval w (XJ i j 0)^2 + eval w (XJ i j 1)^2 := by simp [SJ]
lemma val_eq (F : Facts) (i) {j} (hj : j < NJ) : Ex (PJ i j) = Val j := by
  rw [PJ, map_sum]
  --> ⊢ ∑ x ∈ range (jb j 2), Ex (pc j x • SJ i j ^ x) = Val j
  refine sum_congr rfl fun n hn => ?_
  --> n : ℕ;  hn : n ∈ range (jb j 2)
  --> ⊢ Ex (pc j n • SJ i j ^ n) = pc j n * ((∑ i ∈ range (jb j 2), Numerics.Mom (jb j 3 + i) (2 * n) * ↑(2 * n).factorial) / (↑(jb j 2) * ↑((2 * n).choose n) / 4 ^ n))
  rw [mem_range] at hn
  --> hn : n < jb j 2
  have p1 : 0 < jb j 2 := by omega
  have p2 : 0 < (2*n).choose n := Nat.choose_pos (by omega)
  rw [map_smul, smul_eq_mul]; congr 1
  --> ⊢ Ex (SJ i j ^ n) = … / …
  have : (jb j 2 * (2*n).choose n / 4^n : ℝ) • SJ i j^n = ∑ k ∈ range (jb j 2), (Real.cos (Real.pi*k/jb j 2) • XJ i j 0 + Real.sin (Real.pi*k/jb j 2) • XJ i j 1)^(2*n) :=
    MvPolynomial.funext fun w => by simp [SJ, ridge hn]
  rw [eq_div_iff (by positivity), mul_comm, ← smul_eq_mul, ← map_smul, this, map_sum]
  --> ⊢ ∑ x ∈ range (jb j 2), Ex ((Real.cos (Real.pi * ↑x / ↑(jb j 2)) • XJ i j 0 + Real.sin (Real.pi * ↑x / ↑(jb j 2)) • XJ i j 1) ^ (2 * n)) = ∑ i ∈ range (jb j 2), …
  refine sum_congr rfl fun k hk => ?_
  --> k : ℕ;  hk : k ∈ range (jb j 2)
  --> ⊢ Ex ((Real.cos (Real.pi * ↑k / ↑(jb j 2)) • XJ i j 0 + Real.sin (Real.pi * ↑k / ↑(jb j 2)) • XJ i j 1) ^ (2 * n)) = Numerics.Mom (jb j 3 + k) (2 * n) * ↑(2 * n).factorial
  obtain ⟨a, b⟩ := (F.2.2.2.1.2.2.2.2.1 _ hj).2.1 k (mem_range.1 hk)
  --> a : jb j 3 + k < NT;  b : tj (jb j 3 + k) = j
  rw [← mom_eq F i _ a (b.symm ▸ hj) _ (by rw [Numerics.dg, b]; omega), div_mul_cancel₀ _ (by positivity)]
  --> ⊢ … = Ex ((∑ b ∈ range 2, Numerics.dr (jb j 3 + k) b • XJ i (tj (jb j 3 + k)) b) ^ (2 * n))
  simp [sum_range_succ, Numerics.dr, b]
end Up
end
end

/-! ## U6: polynomial majorants, rare events and distant pairs -/
section
open Finset MvPolynomial
noncomputable section
namespace Up
open Lo
open Numerics (WW NE NJ up jb jr ka al be Val pc sh tg gp JN ec)
lemma vs_convex : ConvexOn ℝ (Set.Ioi 0) vs := by
  let f (e s : ℝ) := s^e - (s+10000)^e
  have d (e s) (h : s ∈ Set.Ioi (0:ℝ)) : HasDerivAt (f e) (e * f (e-1) s) s := by
    have : 0 < s := h
    exact (((hasDerivAt_id' s).rpow_const (.inl this.ne')).fun_sub (((hasDerivAt_id' s).add_const 10000).rpow_const (.inl (by positivity)))).congr_deriv (by unfold f; /-> ⊢ 1 * e * s ^ (e - 1) - 1 * e * (s + 10000) ^ (e - 1) = e * (s ^ (e - 1) - (s + 10000) ^ (e - 1)) -/ ring)
  refine (convexOn_of_hasDerivWithinAt2_nonneg (convex_Ioi 0) (fun s h => (d (-(1/2)) s h).continuousAt.continuousWithinAt)
    (fun s h => (d _ s (interior_subset h)).hasDerivWithinAt) (fun s h => ((d _ s (interior_subset h)).const_mul _).hasDerivWithinAt) fun s h => ?_).congr fun s (h : 0 < s) => ?_
  --> s : ℝ;  h : s ∈ interior (Set.Ioi 0)  ⊢ 0 ≤ -(1 / 2) * ((-(1 / 2) - 1) * f (-(1 / 2) - 1 - 1) s)
  · have : 0 ≤ f (-(1/2)-1-1) s := sub_nonneg.2 (Real.rpow_le_rpow_of_nonpos (Set.mem_Ioi.1 (interior_subset h)) (by simp) (by norm_num))
    linarith only [this]
  --> s : ℝ;  h : 0 < s  ⊢ f (-(1 / 2)) s = vs s
  · rw [vs, isq_eq h.le, isq_eq (by positivity)]
def pj (j : ℕ) (s : ℝ) : ℝ := ∑ n ∈ range (jb j 2), pc j n * s^n
lemma eval_PJ (w i j) : eval w (PJ i j) = pj j (eval w (SJ i j)) := by simp [PJ, pj]
lemma SJ0 (w i j) : 0 ≤ eval w (SJ i j) := by rw [eval_SJ]; /-> ⊢ 0 ≤ (eval w) (XJ i j 0) ^ 2 + (eval w) (XJ i j 1) ^ 2 -/ positivity
lemma pj_sh (j x h) : pj j (x+h) = ∑ k ∈ range (jb j 2), h^k * sh j x k := poly_shift ..
lemma vs0 {s} (h : 0 < s) : 0 ≤ vs s := by rw [vs, sub_nonneg]; gcongr; /-> ⊢ s ≤ s + 10000 -/ simp
lemma vs_anti {a b} (h : 0 < a) (l : a ≤ b) : vs b ≤ vs a := by
  have e {s} (h : 0 < s) : vs s = 10000/(√s*√(s+10000)*(√s+√(s+10000))) := by
    unfold vs; field_simp
    --> ⊢ (√(s + 10000) - √s) * (√s + √(s + 10000)) = 10000
    linear_combination Real.sq_sqrt (show 0 ≤ s+10000 by positivity) - Real.sq_sqrt h.le
  rw [e h, e (h.trans_le l)]; /-> ⊢ 10000 / (√b * √(b + 10000) * (√b + √(b + 10000))) ≤ 10000 / (√a * √(a + 10000) * (√a + √(a + 10000))) -/ gcongr
def P2 (i : Site) (j : ℕ) : Po := PJ i j + if jb j 6 = 0 then 0 else PJ i (jb j 6)
lemma far_bound {R x r : ℝ} (R0 : 0 < R) (hx : -(1/8) ≤ x) (h : R*(1+x) ≤ r) : vs (r^2) ≤ 5000/R^3 * (1-3*x+7.6*x^2) := by
  have x0 : 0 < 1+x := by linarith
  have r0 := (mul_pos R0 x0).trans_le h
  --> r0 : 0 < r
  have : √(r^2+10000) ≤ r+5000/r := Real.sqrt_le_iff.2 ⟨by positivity, by field_simp; /-> ⊢ r ^ 2 * (r ^ 2 + 10000) ≤ (r ^ 2 + 5000) ^ 2 -/ nlinarith⟩
  calc _ ≤ 1/r - 1/(r+5000/r) := by rw [vs, Real.sqrt_sq r0.le]; /-> ⊢ 1 / r - 1 / √(r ^ 2 + 10000) ≤ 1 / r - 1 / (r + 5000 / r) -/ gcongr
    _ ≤ 5000/r^3 := by field_simp; /-> ⊢ r ^ 2 * (r ^ 2 + 5000 - r ^ 2) ≤ 5000 * (r ^ 2 + 5000) -/ nlinarith
    _ ≤ 5000/(R*(1+x))^3 := by gcongr
    _ = 5000/R^3 * (1/(1+x)^3) := by field_simp
    _ ≤ _ := by
      gcongr; rw [div_le_iff₀ (by positivity)]
      --> ⊢ 1 ≤ (1 - 3 * x + 7.6 * x ^ 2) * (1 + x) ^ 3
      have : 0 ≤ 8+74*x+99*x^2+38*x^3 := by nlinarith only [hx, sq_nonneg (x+1/8), mul_nonneg (sq_nonneg x) (sub_nonneg.2 hx)]
      linarith only [mul_nonneg (sq_nonneg x) this]
def cz (d : Site) : ℂ := ⟨pos (up 0) d 0, pos (up 0) d 1⟩
lemma cn (z : ℂ) : ‖z‖^2 = z.re^2 + z.im^2 := by rw [Complex.sq_norm, Complex.normSq_apply]; ring
def YP (i : Site) (b : ℕ) : Po := C (pos (up 0) i b) + uu i b
def uz (w : Om) (i : Site) : ℂ := ⟨eval w (uu i 0), eval w (uu i 1)⟩
lemma ss_eq (w i d) : eval w (ss YP i (i+d)) = ‖cz d + (uz w (i+d) - uz w i)‖^2 := by rw [cn]; simp [ss, YP, cz, uz, pos]; /-> ⊢ (up 0 * (↑i.1 + ↑d.1 + (↑i.2 + ↑d.2) / 2) + (eval w) (uu (i + d) 0) - (up 0 * (↑i.1 + ↑i.2 / 2) + (eval w) (uu i 0))) ^ 2 + (82.2724 * (↑i.2 + ↑d.2) + (eval w) (uu (i + d) 1) - (82.2724 * ↑i.2 + (eval w) (uu i 1))) ^ 2 = (up 0 * (↑d.1 + ↑d.2 / 2) + ((eval w) (uu (i + d) 0) - (eval w) (uu i 0))) ^ 2 + (82.2724 * ↑d.2 + ((eval w) (uu (i + d) 1) - (eval w) (uu i 1))) ^ 2 -/ ring
def arg (i : Site) (e : ℕ) : Po := 1 + jr e 6 • (SJ i e - C (jr e 7))
def Good (w : Om) (i : Site) : Prop := ∀ e < NE, Real.cos (ramp (eval w (arg i e))) ≠ 0
lemma Good.lt {w i} (h : Good w i) {e} (he : e < NE) : jr e 6 * (eval w (SJ i e) - jr e 7) < 0 :=
  not_le.1 fun l => h e he (by rw [ramp1 (by simpa [arg] using l), Real.cos_pi_div_two])
abbrev Near (d : Site) : Prop := d.1^2+d.1*d.2+d.2^2 < 450
abbrev Half (d : Site) : Prop := 0 < d.2 ∨ d.2 = 0 ∧ 0 < d.1
def jo (d : Site) : ℕ := JN (d.1+2000).toNat (d.2+2000).toNat
lemma ps_eq (X Y b) : Numerics.ps X Y b = pos (up 0) (od X Y) b := by simp [Numerics.ps, pos, od]
lemma RR_eq (X Y) : Numerics.RR X Y = ‖cz (od X Y)‖ := by rw [Complex.norm_eq_sqrt_sq_add_sq, Numerics.RR, ps_eq, ps_eq]; /-> ⊢ √(pos (up 0) (od X Y) 0 ^ 2 + pos (up 0) (od X Y) 1 ^ 2) = √((cz (od X Y)).re ^ 2 + (cz (od X Y)).im ^ 2) -/ rfl
lemma qd_eq (X Y) : Numerics.qd X Y < 450 ↔ Near (od X Y) := by unfold Near od Numerics.qd; /-> ⊢ (↑X - 2000) ^ 2 + (↑X - 2000) * (↑Y - 2000) + (↑Y - 2000) ^ 2 < 450 ↔ (↑X - 2000, ↑Y - 2000).1 ^ 2 + (↑X - 2000, ↑Y - 2000).1 * (↑X - 2000, ↑Y - 2000).2 + (↑X - 2000, ↑Y - 2000).2 ^ 2 < 450 -/ rify
lemma hf_eq (X Y) : (2000 < Y ∨ Y = 2000 ∧ 2000 < X) ↔ Half (od X Y) := by simp only [Half, od]; /-> ⊢ 2000 < Y ∨ Y = 2000 ∧ 2000 < X ↔ 0 < ↑Y - 2000 ∨ ↑Y - 2000 = 0 ∧ 0 < ↑X - 2000 -/ omega
lemma Near.bd {d} (h : Near d) : -32 < d.1 ∧ d.1 < 32 ∧ -32 < d.2 ∧ d.2 < 32 := by
  unfold Near at h
  --> h : d.1 ^ 2 + d.1 * d.2 + d.2 ^ 2 < 450
  refine ⟨?_, ?_, ?_, ?_⟩ <;> nlinarith [sq_nonneg (d.1+d.2), sq_nonneg d.1, sq_nonneg d.2]
def pu (i d : Site) : Po := (1/‖cz d‖^2) • ((cz d).re • uu i 0 + (cz d).im • uu i 1)
def GF (i d : Site) : Po := if Near d then (if Half d then P2 i (jo d) else 0) else
  (2500/‖cz d‖^3) • (1 - (3:ℝ) • (pu (i+d) d - pu i d) + (7.6:ℝ) • (pu (i+d) d - pu i d)^2)
def wf (d : Site) : ℝ := if Near d then (if Half d then Numerics.V2 (jo d) else 0) else 2500/‖cz d‖^3 * (1+30.4*up 2/‖cz d‖^2)
def hf (d : Site) : ℝ := if InB 1000 d then 0 else 2501/(‖cz d‖-165)^3
lemma Ex0 {p} (h : ∀ w, 0 ≤ eval w p) : 0 ≤ Ex p := Ex_def p ▸ MeasureTheory.integral_nonneg h
variable (F : Facts)
include F
lemma pj_mid {j s} (hj : j < NJ) (h0 : jr j 0^2 ≤ s) (h1 : s ≤ jr j 1^2) : (if j < NE then Numerics.te j s else min (jr j 8) (vs s)) ≤ pj j s ∧ 0 ≤ (if j < NE then Numerics.te j s else min (jr j 8) (vs s)) := by
  obtain ⟨c0, l0, -⟩ := F.2.2.2.2.2.2.1 j hj
  --> c0 : 0 ≤ jr j 8;  l0 : 0 < jr j 9
  obtain ⟨-, -, J2, n0, -, -, H⟩ := F.2.2.2.1.2.2.2.2.1 j hj
  --> J2 : 2 ≤ jb j 2;  n0 : 0 < jb j 4
  --> H : ∀ i < jb j 4, (j < NE ∨ 0 < gp j i) ∧ tg j (gp j i) (gp j (i + 1)) + Numerics.er j i ≤ sh j (gp j i) 0 ∧ tg j (gp j (i + 1)) (gp j (i + 1)) + Numerics.er j i ≤ sh j (gp j i) 0 + (gp j (i + 1) - gp j i) * sh j (gp j i) 1
  obtain ⟨i, hi, w, τ, t, rfl⟩ := cover (gp j) _ n0 (x := s) (by simpa [Numerics.gp]) (by simpa [Numerics.gp, n0.ne'])
  --> i : ℕ;  hi : i < jb j 4;  w : 0 ≤ gp j (i + 1) - gp j i;  τ : ℝ;  t : τ ∈ Set.Icc 0 1
  --> h0 : jr j 0 ^ 2 ≤ gp j i + (gp j (i + 1) - gp j i) * τ
  --> h1 : gp j i + (gp j (i + 1) - gp j i) * τ ≤ jr j 1 ^ 2
  --> ⊢ (if j < NE then Numerics.te j (gp j i + (gp j (i + 1) - gp j i) * τ) else min (jr j 8) (vs (gp j i + (gp j (i + 1) - gp j i) * τ))) ≤ pj j (gp j i + (gp j (i + 1) - gp j i) * τ) ∧ 0 ≤ if j < NE then Numerics.te j (gp j i + (gp j (i + 1) - gp j i) * τ) else min (jr j 8) (vs (gp j i + (gp j (i + 1) - gp j i) * τ))
  obtain ⟨g, a, b⟩ := H i hi
  --> g : j < NE ∨ 0 < gp j i;  a : tg j (gp j i) (gp j (i + 1)) + Numerics.er j i ≤ sh j (gp j i) 0
  --> b : tg j (gp j (i + 1)) (gp j (i + 1)) + Numerics.er j i ≤ sh j (gp j i) 0 + (gp j (i + 1) - gp j i) * sh j (gp j i) 1
  have t1 := sub_nonneg.2 t.2
  --> t1 : 0 ≤ 1 - τ
  have c (s) (hs : s = gp j i + (gp j (i+1) - gp j i)*τ) : (if j < NE then Numerics.te j s else min (jr j 8) (vs s)) ≤ (1-τ)*tg j (gp j i) (gp j (i+1)) + τ*tg j (gp j (i+1)) (gp j (i+1)) ∧ 0 ≤ (if j < NE then Numerics.te j s else min (jr j 8) (vs s)) := by
    have l : s ≤ gp j (i+1) := by linarith only [hs, mul_nonneg w t1]
    unfold Numerics.tg
    --> ⊢ (… ≤ ((1 - τ) * if j < NE then Numerics.te j (gp j (i + 1)) else if gp j (i + 1) ≤ jr j 4 then jr j 8 else Numerics.vs (gp j i)) + τ * if j < NE then Numerics.te j (gp j (i + 1)) else if gp j (i + 1) ≤ jr j 4 then jr j 8 else Numerics.vs (gp j (i + 1))) ∧ …
    by_cases j3 : j < NE
    --> j3 : j < NE
    · simp only [if_pos j3, ← add_mul, sub_add_cancel, one_mul]
      --> ⊢ Numerics.te j s ≤ Numerics.te j (gp j (i + 1)) ∧ 0 ≤ Numerics.te j s
      refine ⟨max_le_max ?_ (sub_le_sub_right (vs_anti (by positivity) (by gcongr)) _), le_max_of_le_left (by positivity)⟩
      --> ⊢ (if jr j 4 < s then 1 else 0) ≤ if jr j 4 < gp j (i + 1) then 1 else 0
      split_ifs with u v <;> norm_num
      --> u : jr j 4 < s;  v : ¬jr j 4 < gp j (i + 1)  ⊢ False
      exact v (u.trans_le l)
    --> j3 : ¬j < NE
    simp only [if_neg j3]
    --> ⊢ (min (jr j 8) (vs s) ≤ ((1 - τ) * …) + τ * …) ∧ 0 ≤ min (jr j 8) (vs s)
    have g := g.resolve_left j3
    --> g : 0 < gp j i
    subst hs
    --> l : gp j i + (gp j (i + 1) - gp j i) * τ ≤ gp j (i + 1)
    --> ⊢ (min (jr j 8) (vs (gp j i + (gp j (i + 1) - gp j i) * τ)) ≤ …) ∧ 0 ≤ min (jr j 8) (vs (gp j i + (gp j (i + 1) - gp j i) * τ))
    refine ⟨?_, le_min c0 (vs0 (add_pos_of_pos_of_nonneg g (mul_nonneg w t.1)))⟩
    --> ⊢ min (jr j 8) (vs (gp j i + (gp j (i + 1) - gp j i) * τ)) ≤ ((1 - τ) * if gp j (i + 1) ≤ jr j 4 then jr j 8 else Numerics.vs (gp j i)) + τ * if gp j (i + 1) ≤ jr j 4 then jr j 8 else Numerics.vs (gp j (i + 1))
    split_ifs
    --> h✝ : gp j (i + 1) ≤ jr j 4
    --> ⊢ min (jr j 8) (vs (gp j i + (gp j (i + 1) - gp j i) * τ)) ≤ (1 - τ) * jr j 8 + τ * jr j 8
    · exact (min_le_left ..).trans_eq (by ring)
    --> h✝ : ¬gp j (i + 1) ≤ jr j 4  ⊢ … ≤ (1 - τ) * Numerics.vs (gp j i) + τ * Numerics.vs (gp j (i + 1))
    exact min_le_of_right_le ((congrArg vs (by simp only [smul_eq_mul]; ring)).trans_le (vs_convex.2 g (g.trans_le (sub_nonneg.1 w)) t1 t.1 (by ring)))
  replace c := c _ rfl
  --> c : (if j < NE then Numerics.te j (gp j i + (gp j (i + 1) - gp j i) * τ) else min (jr j 8) (vs (gp j i + (gp j (i + 1) - gp j i) * τ))) ≤ … ∧ 0 ≤ if j < NE then Numerics.te j (gp j i + (gp j (i + 1) - gp j i) * τ) else min (jr j 8) (vs (gp j i + (gp j (i + 1) - gp j i) * τ))
  refine ⟨?_, c.2⟩
  --> ⊢ (if j < NE then Numerics.te j (gp j i + (gp j (i + 1) - gp j i) * τ) else min (jr j 8) (vs (gp j i + (gp j (i + 1) - gp j i) * τ))) ≤ pj j (gp j i + (gp j (i + 1) - gp j i) * τ)
  have d : -Numerics.er j i ≤ _ := (abs_le.1 (abs_sum_le fun k _ => pabs t (2+k) _)).1
  --> d : -Numerics.er j i ≤ ∑ i_1 ∈ range (jb j 2 - 2), τ ^ (2 + i_1) * ((gp j (i + 1) - gp j i) ^ (2 + i_1) * sh j (gp j i) (2 + i_1))
  rw [pj_sh, ← Nat.add_sub_cancel' J2, sum_range_add]
  --> ⊢ … ≤ ∑ x ∈ range 2, ((gp j (i + 1) - gp j i) * τ) ^ x * sh j (gp j i) x + ∑ x ∈ range (jb j 2 - 2), ((gp j (i + 1) - gp j i) * τ) ^ (2 + x) * sh j (gp j i) (2 + x)
  simp only [sum_range_succ, sum_range_zero, mul_comm _ τ, mul_pow, mul_assoc] at c ⊢
  --> c : (if j < NE then Numerics.te j (gp j i + τ * (gp j (i + 1) - gp j i)) else min (jr j 8) (vs (gp j i + τ * (gp j (i + 1) - gp j i)))) ≤ … ∧ 0 ≤ if j < NE then Numerics.te j (gp j i + τ * (gp j (i + 1) - gp j i)) else min (jr j 8) (vs (gp j i + τ * (gp j (i + 1) - gp j i)))
  --> ⊢ (if j < NE then Numerics.te j (gp j i + τ * (gp j (i + 1) - gp j i)) else min (jr j 8) (vs (gp j i + τ * (gp j (i + 1) - gp j i)))) ≤ 0 + τ ^ 0 * ((gp j (i + 1) - gp j i) ^ 0 * sh j (gp j i) 0) + τ ^ 1 * ((gp j (i + 1) - gp j i) ^ 1 * sh j (gp j i) 1) + ∑ x ∈ range (jb j 2 - 2), τ ^ (2 + x) * ((gp j (i + 1) - gp j i) ^ (2 + x) * sh j (gp j i) (2 + x))
  have := t.1
  --> this : 0 ≤ τ
  linear_combination c.1 + d + (1-τ)*a + τ*b
lemma pj_hi {j s} (hj : j < NJ) (h : jr j 1^2 ≤ s) : (if j < NE then 1 else 0) ≤ pj j s := by
  obtain ⟨-, -, J2, -, -, H, -⟩ := F.2.2.2.1.2.2.2.2.1 j hj
  --> J2 : 2 ≤ jb j 2;  H : ∀ k < jb j 2, (if k = 0 ∧ j < NE then 1 else 0) ≤ sh j (jr j 1 ^ 2) k
  obtain ⟨d, d0, rfl⟩ := exists_nonneg_add_of_le h
  --> d : ℝ;  d0 : 0 ≤ d;  h : jr j 1 ^ 2 ≤ jr j 1 ^ 2 + d
  --> ⊢ (if j < NE then 1 else 0) ≤ pj j (jr j 1 ^ 2 + d)
  rw [pj_sh]
  --> ⊢ (if j < NE then 1 else 0) ≤ ∑ k ∈ range (jb j 2), d ^ k * sh j (jr j 1 ^ 2) k
  exact le_trans (by simpa using H 0 (by omega)) (single_le_sum (a := 0) (fun k hk => mul_nonneg (by positivity) (le_trans (by positivity) (H k (mem_range.1 hk)))) (mem_range.2 (by omega)))
lemma PJ0 {j} (hj : j < NJ) (i w) : 0 ≤ eval w (PJ i j) := by
  have s0 := SJ0 w i j
  --> s0 : 0 ≤ (eval w) (SJ i j)
  rw [eval_PJ]; generalize eval w (SJ i j) = s at *
  --> s : ℝ;  s0 : 0 ≤ s  ⊢ 0 ≤ pj j s
  rcases le_total (jr j 1^2) s with h | h
  --> h : jr j 1 ^ 2 ≤ s
  · exact le_trans (by positivity) (pj_hi F hj h)
  --> h : s ≤ jr j 1 ^ 2
  rcases le_or_gt (jr j 0^2) s with k | k
  --> k : jr j 0 ^ 2 ≤ s
  · exact (pj_mid F hj k h).2.trans (pj_mid F hj k h).1
  --> k : s < jr j 0 ^ 2
  rcases (F.2.2.2.1.2.2.2.2.1 j hj).2.2.2.2.1 with e | H
  --> e : jr j 0 = 0
  · rw [e] at k; /-> k : s < 0 ^ 2 -/ linarith only [k, s0]
  --> H : ∀ k < jb j 2, 0 ≤ (-1) ^ k * sh j (jr j 0 ^ 2) k
  rw [show s = jr j 0^2 + (jr j 0^2-s)*(-1) by ring, pj_sh]
  --> ⊢ 0 ≤ ∑ k ∈ range (jb j 2), ((jr j 0 ^ 2 - s) * -1) ^ k * sh j (jr j 0 ^ 2) k
  exact sum_nonneg fun n hn => by rw [mul_pow, mul_assoc]; /-> n : ℕ;  hn : n ∈ range (jb j 2)  ⊢ 0 ≤ (jr j 0 ^ 2 - s) ^ n * ((-1) ^ n * sh j (jr j 0 ^ 2) n) -/ exact mul_nonneg (pow_nonneg (sub_nonneg.2 k.le) _) (H n (mem_range.1 hn))
lemma NEJ : 2 < NE ∧ NE ≤ NJ := by obtain ⟨-, -, -, -, -, -, -, a, b, -⟩ := F.2.2.2.1.1; /-> a : 2 < NE;  b : NE ≤ NJ -/ exact ⟨a, b⟩
lemma event {e i w} (he : e < NE) (h : 0 < eval w (arg i e)) : 1 ≤ eval w (PJ i e) ∧ (eval w (arg i e) < 1 → eval w (SJ i e) ≤ jr e 7) := by
  have s0 := SJ0 w i e
  --> s0 : 0 ≤ (eval w) (SJ i e)
  have hj := he.trans_le (NEJ F).2
  --> hj : e < NJ
  simp [arg, eval_PJ] at h ⊢
  --> h : 0 < 1 + jr e 6 * ((eval w) (SJ i e) - jr e 7)
  --> ⊢ 1 ≤ pj e ((eval w) (SJ i e)) ∧ (jr e 6 * ((eval w) (SJ i e) - jr e 7) < 0 → (eval w) (SJ i e) ≤ jr e 7)
  generalize eval w (SJ i e) = s at *
  --> s : ℝ;  s0 : 0 ≤ s;  h : 0 < 1 + jr e 6 * (s - jr e 7)
  --> ⊢ 1 ≤ pj e s ∧ (jr e 6 * (s - jr e 7) < 0 → s ≤ jr e 7)
  obtain ⟨-, z, b, c, -⟩ := F.2.2.2.1.2.2.2.2.2.1 e he
  --> z : jr e 0 = 0;  b : 0 < jr e 6;  c : 1 + jr e 6 * (jr e 4 - jr e 7) ≤ 0
  refine ⟨?_, fun k => by nlinarith only [k, b]⟩
  --> ⊢ 1 ≤ pj e s
  rcases le_total (jr e 1^2) s with l | l
  --> l : jr e 1 ^ 2 ≤ s
  · exact (if_pos he).ge.trans (pj_hi F hj l)
  --> l : s ≤ jr e 1 ^ 2
  refine le_trans ?_ (pj_mid F hj (by simpa [z]) l).1
  --> ⊢ 1 ≤ if e < NE then Numerics.te e s else min (jr e 8) (vs s)
  rw [if_pos he, Numerics.te, if_pos (by nlinarith only [b, c, h])]; /-> ⊢ 1 ≤ max 1 (Numerics.vs (max (jr e 9) (jr e 5 - √s) ^ 2) - jr e 8) -/ exact le_max_left ..
lemma Good.le {w i} (h : Good w i) {e} (he : e < NE) : eval w (SJ i e) ≤ jr e 7 := by
  nlinarith only [h.lt he, (F.2.2.2.1.2.2.2.2.2.1 e he).2.2.1]
lemma Good.g1 {w i} (h : Good w i) : |eval w (uu i 0)| ≤ 94 ∧ |eval w (uu i 1)| ≤ 82.25 ∧ eval w (YP i 0) + 0.03 ≤ eval w (YP (i+(1,0)) 0) := by
  obtain ⟨p, a, b, c, x, y⟩ := F.2.2.2.1.2.2.2.2.2.2.1
  --> p : jr 0 2 = 0 ∧ jr 0 3 = 1 ∧ jr 1 2 = 1 ∧ jr 1 3 = 0 ∧ jr 2 2 = 1 ∧ jr 2 3 = 0
  --> a : jr 0 7 ≤ 82.25 ^ 2;  b : jr 1 7 ≤ 94 ^ 2;  c : jr 2 7 ≤ (jr 2 5 - 3e-2) ^ 2 ∧ 0 ≤ jr 2 5 - 3e-2
  --> x : jb 2 0 = 2001;  y : jb 2 1 = 2000
  have l (e) (he : e < 3) : eval w (SJ i e) ≤ jr e 7 := h.le F (by have := NEJ F; /-> e : ℕ;  he : e < 3;  this : 2 < NE ∧ NE ≤ NJ  ⊢ e < NE -/ omega)
  have n : 0 < NE ∧ 1 < NE ∧ 2 < NE := by have := NEJ F; /-> this : 2 < NE ∧ NE ≤ NJ -/ omega
  refine ⟨abs_le_of_sq_le_sq (le_trans ?_ ((l 1 (by decide)).trans b)) (by norm_num), abs_le_of_sq_le_sq (le_trans ?_ ((l 0 (by decide)).trans a)) (by norm_num), ?_⟩
  --> ⊢ (eval w) (uu i 0) ^ 2 ≤ (eval w) (SJ i 1)
  iterate 2 simp [SJ, XJ, Numerics.ka, Numerics.al, Numerics.be, ru, Numerics.rot, n, p]
  --> ⊢ (eval w) (YP i 0) + 3e-2 ≤ (eval w) (YP (i + (1, 0)) 0)
  have : |eval w (YP (i+(1,0)) 0) - eval w (YP i 0) - jr 2 5| ≤ _ := abs_le_of_sq_le_sq (le_trans (le_of_eq ?_) ((l 2 (by decide)).trans c.1)) c.2
  --> this : |(eval w) (YP (i + (1, 0)) 0) - (eval w) (YP i 0) - jr 2 5| ≤ jr 2 5 - 3e-2
  · linarith only [(abs_le.1 this).1]
  --> ⊢ ((eval w) (YP (i + (1, 0)) 0) - (eval w) (YP i 0) - jr 2 5) ^ 2 = (eval w) (SJ i 2)
  simp [SJ, XJ, Numerics.ka, Numerics.al, Numerics.be, ru, Numerics.rot, n, p, ps_eq, jd, od, x, y, YP, pos]; /-> ⊢ (up 0 * (↑i.1 + 1 + ↑i.2 / 2) + (eval w) (uu (i + (1, 0)) 0) - (up 0 * (↑i.1 + ↑i.2 / 2) + (eval w) (uu i 0)) - jr 2 5) ^ 2 = (up 0 - jr 2 5 + -(eval w) (uu i 0) + (eval w) (uu (i + (1, 0)) 0)) ^ 2 -/ ring
lemma Good.nm {w i j} (h : Good w i) (k : Good w j) : ‖uz w j - uz w i‖ ≤ 250 := by
  have this {i} (h : Good w i) : ‖uz w i‖ ≤ 125 := by
    refine le_of_sq_le_sq ?_ (by norm_num)
    --> ⊢ ‖uz w i‖ ^ 2 ≤ 125 ^ 2
    rw [cn, ← sq_abs, ← sq_abs (uz w i).im]; dsimp only [uz]; grw [(h.g1 F).1, (h.g1 F).2.1]; /-> ⊢ 94 ^ 2 + 82.25 ^ 2 ≤ 125 ^ 2 -/ norm_num
  grw [norm_sub_le, this h, this k]; /-> ⊢ 125 + 125 ≤ 250 -/ norm_num
lemma ridge_le {e X Y} (a : 2 ≤ e) (b : e < NE) (x : jb e 0 = X) (y : jb e 1 = Y) (i w) : jr e 5 - √(eval w (SJ i e)) ≤ ‖cz (od X Y) + (uz w (i+od X Y) - uz w i)‖ := by
  have n : ‖(⟨jr e 2, jr e 3⟩ : ℂ)‖ ≤ 1 := le_of_sq_le_sq (by rw [cn, one_pow]; exact (F.2.2.2.1.2.2.2.2.2.1 e b).2.2.2.2) zero_le_one
  have q := (real_inner_le_norm _ (cz (od X Y) + (uz w (i+od X Y) - uz w i))).trans (mul_le_of_le_one_left (norm_nonneg _) n)
  --> q : inner ℝ { re := jr e 2, im := jr e 3 } (cz (od X Y) + (uz w (i + od X Y) - uz w i)) ≤ ‖cz (od X Y) + (uz w (i + od X Y) - uz w i)‖
  have key {I R : ℝ} (q : I ≤ R) (h : (I - jr e 5)^2 = eval w (SJ i e)) : jr e 5 - √(eval w (SJ i e)) ≤ R := by
    linarith only [q, (abs_le.1 (Real.abs_le_sqrt h.le)).1]
  apply key q
  --> ⊢ (inner ℝ { re := jr e 2, im := jr e 3 } (cz (od X Y) + (uz w (i + od X Y) - uz w i)) - jr e 5) ^ 2 = (eval w) (SJ i e)
  rw [Complex.inner]
  --> ⊢ ((… * (starRingEnd ℂ) { re := jr e 2, im := jr e 3 }).re - jr e 5) ^ 2 = (eval w) (SJ i e)
  simp [SJ, XJ, Numerics.ka, Numerics.al, Numerics.be, ru, Numerics.rot, jd, x, y, b, ps_eq, cz, uz, show ¬ e < 2 ∧ ¬ e ≤ 1 by omega]; /-> ⊢ ((pos (up 0) (od X Y) 0 + ((eval w) (uu (i + od X Y) 0) - (eval w) (uu i 0))) * jr e 2 + (pos (up 0) (od X Y) 1 + ((eval w) (uu (i + od X Y) 1) - (eval w) (uu i 1))) * jr e 3 - jr e 5) ^ 2 = (jr e 2 * pos (up 0) (od X Y) 0 + jr e 3 * pos (up 0) (od X Y) 1 - jr e 5 + (-(jr e 2 * (eval w) (uu i 0)) + -(jr e 3 * (eval w) (uu i 1))) + (jr e 2 * (eval w) (uu (i + od X Y) 0) + jr e 3 * (eval w) (uu (i + od X Y) 1))) ^ 2 -/ ring
lemma jb6 {j} (h : j < NJ) : jb j 6 < NJ := (F.2.2.2.2.2.2.1 j h).2.2.1.trans_le (NEJ F).2
lemma near_job {d} (n : Near d) (p : Half d) : jo d < NJ ∧ ∀ i w, Good w i → Good w (i+d) → 1 ≤ eval w (ss YP i (i+d)) ∧ vs (eval w (ss YP i (i+d))) ≤ eval w (P2 i (jo d)) := by
  obtain ⟨X, Y, hx, hy, rfl⟩ : ∃ X Y, X < 2033 ∧ Y < 2033 ∧ d = od X Y := ⟨(d.1+2000).toNat, (d.2+2000).toNat, by have := n.bd; simp only [od, Prod.ext_iff]; /-> this : -32 < d.1 ∧ d.1 < 32 ∧ -32 < d.2 ∧ d.2 < 32  ⊢ (d.1 + 2000).toNat < 2033 ∧ (d.2 + 2000).toNat < 2033 ∧ d.1 = ↑(d.1 + 2000).toNat - 2000 ∧ d.2 = ↑(d.2 + 2000).toNat - 2000 -/ omega⟩
  --> ⊢ jo (od X Y) < NJ ∧ ∀ (i : Site) (w : Om), Good w i → Good w (i + od X Y) → 1 ≤ (eval w) (ss YP i (i + od X Y)) ∧ vs ((eval w) (ss YP i (i + od X Y))) ≤ (eval w) (P2 i (jo (od X Y)))
  obtain ⟨a, b, x, y, l, u, H⟩ := (F.2.2.2.1.2.2.2.2.2.2.2 X hx Y hy).neg_resolve_left ⟨(qd_eq ..).2 n, (hf_eq ..).2 p⟩
  --> a : NE ≤ JN X Y;  b : JN X Y < NJ;  x : jb (JN X Y) 0 = X;  y : jb (JN X Y) 1 = Y
  --> l : 1 ≤ jr (JN X Y) 0;  u : Numerics.RR X Y + 250 ≤ jr (JN X Y) 1
  --> H : jr (JN X Y) 0 ≤ Numerics.RR X Y - 250 ∨ 2 ≤ Numerics.GE X Y ∧ Numerics.GE X Y < NE ∧ jb (Numerics.GE X Y) 0 = X ∧ jb (Numerics.GE X Y) 1 = Y ∧ jr (JN X Y) 0 + √(jr (Numerics.GE X Y) 7) ≤ jr (Numerics.GE X Y) 5
  rw [show jo (od X Y) = JN X Y by simp [jo, od]]
  --> ⊢ JN X Y < NJ ∧ ∀ (i : Site) (w : Om), Good w i → Good w (i + od X Y) → 1 ≤ (eval w) (ss YP i (i + od X Y)) ∧ … ≤ (eval w) (P2 i (JN X Y))
  generalize JN X Y = j at *
  --> j : ℕ;  a : NE ≤ j;  b : j < NJ;  x : jb j 0 = X;  y : jb j 1 = Y;  l : 1 ≤ jr j 0
  --> u : Numerics.RR X Y + 250 ≤ jr j 1
  --> H : jr j 0 ≤ Numerics.RR X Y - 250 ∨ 2 ≤ Numerics.GE X Y ∧ Numerics.GE X Y < NE ∧ jb (Numerics.GE X Y) 0 = X ∧ jb (Numerics.GE X Y) 1 = Y ∧ jr j 0 + √(jr (Numerics.GE X Y) 7) ≤ jr (Numerics.GE X Y) 5
  --> ⊢ j < NJ ∧ ∀ (i : Site) (w : Om), Good w i → Good w (i + od X Y) → 1 ≤ (eval w) (ss YP i (i + od X Y)) ∧ … ≤ (eval w) (P2 i j)
  refine ⟨b, fun i w g k => ?_⟩
  --> i : Site;  w : Om;  g : Good w i;  k : Good w (i + od X Y)
  have e : eval w (SJ i j) = eval w (ss YP i (i+od X Y)) := by
    rw [ss_eq, cn]
    --> ⊢ (eval w) (SJ i j) = (cz (od X Y) + (uz w (i + od X Y) - uz w i)).re ^ 2 + (cz (od X Y) + (uz w (i + od X Y) - uz w i)).im ^ 2
    simp [SJ, XJ, Numerics.ka, Numerics.al, Numerics.be, ru, Numerics.rot, jd, x, y, ps_eq, cz, uz, show ¬ j < 2 ∧ ¬ j ≤ 1 ∧ ¬ j < NE by have := NEJ F; omega]; /-> ⊢ (pos (up 0) (od X Y) 0 + -(eval w) (uu i 0) + (eval w) (uu (i + od X Y) 0)) ^ 2 + (pos (up 0) (od X Y) 1 + -(eval w) (uu i 1) + (eval w) (uu (i + od X Y) 1)) ^ 2 = (pos (up 0) (od X Y) 0 + ((eval w) (uu (i + od X Y) 0) - (eval w) (uu i 0))) ^ 2 + (pos (up 0) (od X Y) 1 + ((eval w) (uu (i + od X Y) 1) - (eval w) (uu i 1))) ^ 2 -/ ring
  have m := g.nm F k
  --> m : ‖uz w (i + od X Y) - uz w i‖ ≤ 250
  have lo : jr j 0^2 ≤ eval w (ss YP i (i+od X Y)) := by
    rcases H with H | ⟨a, b, x, y, c⟩
    --> H : jr j 0 ≤ Numerics.RR X Y - 250
    · rw [ss_eq]; gcongr; rw [RR_eq] at H
      --> H : jr j 0 ≤ ‖cz (od X Y)‖ - 250  ⊢ jr j 0 ≤ ‖cz (od X Y) + (uz w (i + od X Y) - uz w i)‖
      linarith only [H, m, norm_le_add_norm_add (cz (od X Y)) (uz w (i+od X Y) - uz w i)]
    --> a : 2 ≤ Numerics.GE X Y;  b : Numerics.GE X Y < NE;  x : jb (Numerics.GE X Y) 0 = X
    --> y : jb (Numerics.GE X Y) 1 = Y;  c : jr j 0 + √(jr (Numerics.GE X Y) 7) ≤ jr (Numerics.GE X Y) 5
    · generalize Numerics.GE X Y = e at *
      --> e : ℕ;  a : 2 ≤ e;  b : e < NE;  x : jb e 0 = X;  y : jb e 1 = Y;  c : jr j 0 + √(jr e 7) ≤ jr e 5
      rw [ss_eq]; gcongr
      --> ⊢ jr j 0 ≤ ‖cz (od X Y) + (uz w (i + od X Y) - uz w i)‖
      linarith only [c, ridge_le F a b x y i w, Real.sqrt_le_sqrt (g.le F b)]
  refine ⟨(one_le_pow₀ l).trans lo, ?_⟩
  --> ⊢ vs ((eval w) (ss YP i (i + od X Y))) ≤ (eval w) (P2 i j)
  have M := (pj_mid F b lo (by rw [ss_eq]; gcongr; grw [norm_add_le, m, ← RR_eq, u])).1
  --> M : (if j < NE then Numerics.te j ((eval w) (ss YP i (i + od X Y))) else min (jr j 8) (vs ((eval w) (ss YP i (i + od X Y))))) ≤ pj j ((eval w) (ss YP i (i + od X Y)))
  rw [if_neg a.not_gt] at M
  --> M : min (jr j 8) (vs ((eval w) (ss YP i (i + od X Y)))) ≤ pj j ((eval w) (ss YP i (i + od X Y)))
  rw [P2, map_add, eval_PJ, e]
  --> ⊢ … ≤ pj j ((eval w) (ss YP i (i + od X Y))) + (eval w) (if jb j 6 = 0 then 0 else PJ i (jb j 6))
  obtain ⟨-, -, n6, z | ⟨z, c⟩ | ⟨z, x', y', c, d⟩⟩ := F.2.2.2.2.2.2.1 j b
  --> n6 : jb j 6 < NE;  z : j < NE
  · exact absurd z a.not_gt
  --> n6 : jb j 6 < NE;  z : jb j 6 = 0;  c : Numerics.vs (jr j 0 ^ 2) ≤ jr j 8
  · rw [min_eq_right ((vs_anti (by positivity) lo).trans c)] at M
    --> M : vs ((eval w) (ss YP i (i + od X Y))) ≤ pj j ((eval w) (ss YP i (i + od X Y)))
    rwa [if_pos z, map_zero, add_zero]
  --> n6 : jb j 6 < NE;  z : 2 ≤ jb j 6;  x' : jb (jb j 6) 0 = jb j 0;  y' : jb (jb j 6) 1 = jb j 1
  --> c : jr (jb j 6) 9 = jr j 0;  d : jr (jb j 6) 8 = jr j 8
  rw [if_neg (by omega)]
  --> ⊢ vs ((eval w) (ss YP i (i + od X Y))) ≤ pj j ((eval w) (ss YP i (i + od X Y))) + (eval w) (PJ i (jb j 6))
  have r := ridge_le F z n6 (x'.trans x) (y'.trans y) i w
  --> r : jr (jb j 6) 5 - √((eval w) (SJ i (jb j 6))) ≤ ‖cz (od X Y) + (uz w (i + od X Y) - uz w i)‖
  have p0 := PJ0 F (jb6 F b) i w
  --> p0 : 0 ≤ (eval w) (PJ i (jb j 6))
  suffices vs (eval w (ss YP i (i+od X Y))) - jr j 8 ≤ eval w (PJ i (jb j 6)) by
    --> this : vs ((eval w) (ss YP i (i + od X Y))) - jr j 8 ≤ (eval w) (PJ i (jb j 6))
    rcases min_le_iff.1 M with h | h <;> linarith only [h, this, p0]
  rw [eval_PJ]
  --> ⊢ vs ((eval w) (ss YP i (i + od X Y))) - jr j 8 ≤ pj (jb j 6) ((eval w) (SJ i (jb j 6)))
  rcases le_total (jr (jb j 6) 1^2) (eval w (SJ i (jb j 6))) with h | h
  --> h : jr (jb j 6) 1 ^ 2 ≤ (eval w) (SJ i (jb j 6))
  · have v : vs 1 ≤ 1 := by simp [vs]
    linarith only [(if_pos n6).ge.trans (pj_hi F (jb6 F b) h), v, vs_anti one_pos ((one_le_pow₀ l).trans lo), (F.2.2.2.2.2.2.1 j b).1]
  --> h : (eval w) (SJ i (jb j 6)) ≤ jr (jb j 6) 1 ^ 2
  refine le_trans ?_ (pj_mid F (jb6 F b) (by rw [(F.2.2.2.1.2.2.2.2.2.1 _ n6).2.1]; simpa using SJ0 ..) h).1
  --> ⊢ … ≤ if jb j 6 < NE then Numerics.te (jb j 6) ((eval w) (SJ i (jb j 6))) else min (jr (jb j 6) 8) (vs ((eval w) (SJ i (jb j 6))))
  rw [if_pos n6, Numerics.te, c, d]
  --> ⊢ … ≤ max (if jr (jb j 6) 4 < (eval w) (SJ i (jb j 6)) then 1 else 0) (Numerics.vs (max (jr j 0) (jr (jb j 6) 5 - √((eval w) (SJ i (jb j 6)))) ^ 2) - jr j 8)
  refine le_max_of_le_right (sub_le_sub_right (vs_anti (by positivity) ?_) _)
  --> ⊢ max (jr j 0) (jr (jb j 6) 5 - √((eval w) (SJ i (jb j 6)))) ^ 2 ≤ (eval w) (ss YP i (i + od X Y))
  rw [ss_eq] at lo ⊢; gcongr
  --> lo : jr j 0 ^ 2 ≤ ‖cz (od X Y) + (uz w (i + od X Y) - uz w i)‖ ^ 2
  --> ⊢ max (jr j 0) (jr (jb j 6) 5 - √((eval w) (SJ i (jb j 6)))) ≤ ‖cz (od X Y) + (uz w (i + od X Y) - uz w i)‖
  exact max_le (le_of_sq_le_sq lo (norm_nonneg _)) r
lemma cz_ge (d : Site) : 9000 * ((d.1^2+d.1*d.2+d.2^2 : ℤ) : ℝ) ≤ ‖cz d‖^2 := by
  simp [cn, cz, pos, mul_pow]; grw [← F.2.2.2.1.1.1]
  --> ⊢ 9000 * (↑d.1 ^ 2 + ↑d.1 * ↑d.2 + ↑d.2 ^ 2) ≤ 94.9 ^ 2 * (↑d.1 + ↑d.2 / 2) ^ 2 + 82.2724 ^ 2 * ↑d.2 ^ 2
  nlinarith only [sq_nonneg (d.1+d.2/2:ℝ), sq_nonneg (d.2:ℝ)]
lemma far_ge {d} (h : ¬ Near d) : 2000 ≤ ‖cz d‖ := le_of_sq_le_sq (by grw [← cz_ge F, ← not_lt.1 h]; norm_num) (norm_nonneg _)
lemma out_ge {d} (h : ¬ InB 1000 d) : 50000 ≤ ‖cz d‖ := by
  have : 500000 ≤ d.1^2+d.1*d.2+d.2^2 := by
    simp only [InB, mem_product, mem_Ico, not_and_or, not_le, not_lt] at h
    --> h : (d.1 < -1000 ∨ 1000 ≤ d.1) ∨ d.2 < -1000 ∨ 1000 ≤ d.2
    rcases h with (h | h) | h | h <;> nlinarith only [h, sq_nonneg (d.1+d.2), sq_nonneg d.1, sq_nonneg d.2]
  exact le_of_sq_le_sq (by grw [← cz_ge F, ← this]; norm_num) (norm_nonneg _)
lemma GF0 (i d w) : 0 ≤ eval w (GF i d) := by
  unfold GF; split_ifs with n p
  --> n : Near d;  p : Half d  ⊢ 0 ≤ (eval w) (P2 i (jo d))
  · have h := (near_job F n p).1
    --> h : jo d < NJ
    rw [P2, map_add]; refine add_nonneg (PJ0 F h ..) ?_
    --> ⊢ 0 ≤ (eval w) (if jb (jo d) 6 = 0 then 0 else PJ i (jb (jo d) 6))
    split_ifs; simp; /-> h✝ : ¬jb (jo d) 6 = 0  ⊢ 0 ≤ (eval w) (PJ i (jb (jo d) 6)) -/ exact PJ0 F (jb6 F h) ..
  --> n : Near d;  p : ¬Half d  ⊢ 0 ≤ (eval w) 0
  · simp
  --> n : ¬Near d
  --> ⊢ 0 ≤ (eval w) ((2500 / ‖cz d‖ ^ 3) • (1 - 3 • (pu (i + d) d - pu i d) + 7.6 • (pu (i + d) d - pu i d) ^ 2))
  generalize pu (i+d) d - pu i d = x
  --> x : Po  ⊢ 0 ≤ (eval w) ((2500 / ‖cz d‖ ^ 3) • (1 - 3 • x + 7.6 • x ^ 2))
  simp only [smul_eval, map_add, map_sub, map_pow, map_one]
  --> ⊢ 0 ≤ 2500 / ‖cz d‖ ^ 3 * (1 - 3 * (eval w) x + 7.6 * (eval w) x ^ 2)
  exact mul_nonneg (by positivity) (by nlinarith only [sq_nonneg (eval w x-1/5)])
lemma GF2 {i d w} (d0 : d ≠ 0) (g : Good w i) (k : Good w (i+d)) : 1 ≤ eval w (ss YP i (i+d)) ∧ vs (eval w (ss YP i (i+d))) ≤ eval w (GF i d) + eval w (GF (i+d) (-d)) := by
  have a : Near (-d) ↔ Near d := by simp [Near]
  have b : Half (-d) ↔ ¬ Half d := by simp [Half, Prod.ext_iff] at d0 ⊢; /-> d0 : d.1 = 0 → ¬d.2 = 0  ⊢ d.2 < 0 ∨ d.2 = 0 ∧ d.1 < 0 ↔ d.2 ≤ 0 ∧ (d.2 = 0 → d.1 ≤ 0) -/ omega
  simp only [GF, a, b, ite_not]
  split_ifs with n p
  --> n : Near d;  p : Half d
  --> ⊢ 1 ≤ (eval w) (ss YP i (i + d)) ∧ vs ((eval w) (ss YP i (i + d))) ≤ (eval w) (P2 i (jo d)) + (eval w) 0
  · simpa using (near_job F n p).2 i w g k
  --> n : Near d;  p : ¬Half d
  --> ⊢ 1 ≤ (eval w) (ss YP i (i + d)) ∧ vs ((eval w) (ss YP i (i + d))) ≤ (eval w) 0 + (eval w) (P2 (i + d) (jo (-d)))
  · rw [show ss YP i (i+d) = ss YP (i+d) i by unfold ss; /-> ⊢ (YP (i + d) 0 - YP i 0) ^ 2 + (YP (i + d) 1 - YP i 1) ^ 2 = (YP i 0 - YP (i + d) 0) ^ 2 + (YP i 1 - YP (i + d) 1) ^ 2 -/ ring]
    --> ⊢ 1 ≤ (eval w) (ss YP (i + d) i) ∧ vs ((eval w) (ss YP (i + d) i)) ≤ …
    simpa using (near_job F (a.2 n) (b.2 p)).2 (i+d) w k (by rw [add_neg_cancel_right]; /-> ⊢ Good w i -/ exact g)
  --> n : ¬Near d
  --> ⊢ 1 ≤ (eval w) (ss YP i (i + d)) ∧ vs ((eval w) (ss YP i (i + d))) ≤ (eval w) ((2500 / ‖cz d‖ ^ 3) • (1 - 3 • (pu (i + d) d - pu i d) + 7.6 • (pu (i + d) d - pu i d) ^ 2)) + (eval w) ((2500 / ‖cz (-d)‖ ^ 3) • (1 - 3 • (pu (i + d + -d) (-d) - pu (i + d) (-d)) + 7.6 • (pu (i + d + -d) (-d) - pu (i + d) (-d)) ^ 2))
  have R := far_ge F n
  --> R : 2000 ≤ ‖cz d‖
  have m := g.nm F k
  --> m : ‖uz w (i + d) - uz w i‖ ≤ 250
  have R0 : 0 < ‖cz d‖ := by linarith only [R]
  have c : cz (-d) = -cz d := by apply Complex.ext <;> simp [cz, pos]; /-> ⊢ up 0 * (-↑d.1 + -↑d.2 / 2) = -(up 0 * (↑d.1 + ↑d.2 / 2)) -/ ring
  rw [show pu (i+d+-d) (-d) - pu (i+d) (-d) = pu (i+d) d - pu i d by simp [pu, c]; abel, c, norm_neg, ss_eq]
  --> ⊢ 1 ≤ ‖cz d + (uz w (i + d) - uz w i)‖ ^ 2 ∧ vs (‖cz d + (uz w (i + d) - uz w i)‖ ^ 2) ≤ … + (eval w) ((2500 / ‖cz d‖ ^ 3) • (1 - 3 • (pu (i + d) d - pu i d) + 7.6 • (pu (i + d) d - pu i d) ^ 2))
  have e : eval w (pu (i+d) d - pu i d) * ‖cz d‖^2 = inner ℝ (cz d) (uz w (i+d) - uz w i) := by simp [pu, uz]; field_simp; /-> ⊢ (cz d).re * (eval w) (uu (i + d) 0) + (cz d).im * (eval w) (uu (i + d) 1) - ((cz d).re * (eval w) (uu i 0) + (cz d).im * (eval w) (uu i 1)) = (cz d).re * ((eval w) (uu (i + d) 0) - (eval w) (uu i 0)) + (cz d).im * ((eval w) (uu (i + d) 1) - (eval w) (uu i 1)) -/ ring
  generalize pu (i+d) d - pu i d = x, uz w (i+d) - uz w i = z, cz d = y at R R0 m e ⊢
  --> x : Po;  z y : ℂ;  R : 2000 ≤ ‖y‖;  R0 : 0 < ‖y‖;  m : ‖z‖ ≤ 250
  --> e : (eval w) x * ‖y‖ ^ 2 = inner ℝ y z
  --> ⊢ 1 ≤ ‖y + z‖ ^ 2 ∧ vs (‖y + z‖ ^ 2) ≤ (eval w) ((2500 / ‖y‖ ^ 3) • (1 - 3 • x + 7.6 • x ^ 2)) + (eval w) ((2500 / ‖y‖ ^ 3) • (1 - 3 • x + 7.6 • x ^ 2))
  refine ⟨one_le_pow₀ (by linarith only [R, m, norm_le_add_norm_add y z]), (far_bound R0 (x := eval w x) ?_ ?_).trans_eq (by simp; /-> ⊢ 5000 / ‖y‖ ^ 3 * (1 - 3 * (eval w) x + 7.6 * (eval w) x ^ 2) = 2500 / ‖y‖ ^ 3 * (1 - 3 * (eval w) x) + 2500 / ‖y‖ ^ 3 * (7.6 * (eval w) x ^ 2) + (2500 / ‖y‖ ^ 3 * (1 - 3 * (eval w) x) + 2500 / ‖y‖ ^ 3 * (7.6 * (eval w) x ^ 2)) -/ ring)⟩
  --> ⊢ -(1 / 8) ≤ (eval w) x
  · refine le_of_mul_le_mul_right ?_ (pow_pos R0 2)
    --> ⊢ -(1 / 8) * ‖y‖ ^ 2 ≤ (eval w) x * ‖y‖ ^ 2
    nlinarith only [e, (abs_le.1 (abs_real_inner_le_norm y z)).1, R, m]
  --> ⊢ ‖y‖ * (1 + (eval w) x) ≤ ‖y + z‖
  · have := real_inner_le_norm y (y+z)
    --> this : inner ℝ y (y + z) ≤ ‖y‖ * ‖y + z‖
    rw [inner_add_right, ← e, real_inner_self_eq_norm_sq] at this
    --> this : ‖y‖ ^ 2 + (eval w) x * ‖y‖ ^ 2 ≤ ‖y‖ * ‖y + z‖
    exact le_of_mul_le_mul_left (by linarith only [this]) R0
lemma GFw (i d) : Ex (GF i d) ≤ wf d := by
  unfold GF wf; split_ifs with n p
  --> n : Near d;  p : Half d  ⊢ Ex (P2 i (jo d)) ≤ Numerics.V2 (jo d)
  · have h := (near_job F n p).1
    --> h : jo d < NJ
    rw [P2, map_add, apply_ite Ex, val_eq F i h, val_eq F i (jb6 F h), map_zero, Numerics.V2]
  --> n : Near d;  p : ¬Half d  ⊢ Ex 0 ≤ 0
  · simp
  --> n : ¬Near d
  --> ⊢ Ex ((2500 / ‖cz d‖ ^ 3) • (1 - 3 • (pu (i + d) d - pu i d) + 7.6 • (pu (i + d) d - pu i d) ^ 2)) ≤ 2500 / ‖cz d‖ ^ 3 * (1 + 30.4 * up 2 / ‖cz d‖ ^ 2)
  have R0 : 0 < ‖cz d‖ := by linarith only [far_ge F n]
  have a : Ex (pu (i+d) d) = Ex (pu i d) := by simp [pu, mean_eq (i+d) i]
  have b (i) : Ex (pu i d^2) ≤ up 2/‖cz d‖^2 := by
    obtain ⟨-, -, -, -, -, -, -, -, -, u, v⟩ := F.2.2.2.1.1
    --> u : Numerics.var 0 0 + |Numerics.var 0 1| ≤ up 2;  v : Numerics.var 1 1 + |Numerics.var 0 1| ≤ up 2
    rw [pu, smul_pow, map_smul, smul_eq_mul, show up 2/‖cz d‖^2 = (1/‖cz d‖^2)^2 * (up 2*‖cz d‖^2) by field_simp]
    --> ⊢ (1 / ‖cz d‖ ^ 2) ^ 2 * Ex (((cz d).re • uu i 0 + (cz d).im • uu i 1) ^ 2) ≤ (1 / ‖cz d‖ ^ 2) ^ 2 * (up 2 * ‖cz d‖ ^ 2)
    refine mul_le_mul_of_nonneg_left ?_ (sq_nonneg _)
    --> ⊢ Ex (((cz d).re • uu i 0 + (cz d).im • uu i 1) ^ 2) ≤ up 2 * ‖cz d‖ ^ 2
    rw [cn]; simp [sq, mul_add, add_mul, mul_comm (uu i 1) (uu i 0), var_eq]
    --> ⊢ (cz d).re * ((cz d).re * Numerics.var 0 0) + (cz d).re * ((cz d).im * Numerics.var 0 1) + ((cz d).im * ((cz d).re * Numerics.var 0 1) + (cz d).im * ((cz d).im * Numerics.var 1 1)) ≤ up 2 * ((cz d).re * (cz d).re) + up 2 * ((cz d).im * (cz d).im)
    generalize (cz d).re = x, (cz d).im = y
    --> x y : ℝ
    --> ⊢ x * (x * Numerics.var 0 0) + x * (y * Numerics.var 0 1) + (y * (x * Numerics.var 0 1) + y * (y * Numerics.var 1 1)) ≤ up 2 * (x * x) + up 2 * (y * y)
    linear_combination x^2*u + y^2*v + (x+y)^2/2*le_abs_self (Numerics.var 0 1) + (x-y)^2/2*neg_abs_le (Numerics.var 0 1)
  have c := Ex0 (p := (2:ℝ) • (pu (i+d) d^2 + pu i d^2) - (pu (i+d) d - pu i d)^2) fun w => by
    --> w : Ix → ℝ  ⊢ 0 ≤ (eval w) (2 • (pu (i + d) d ^ 2 + pu i d ^ 2) - (pu (i + d) d - pu i d) ^ 2)
    simp; /-> ⊢ ((eval w) (pu (i + d) d) - (eval w) (pu i d)) ^ 2 ≤ 2 * (eval w) (pu (i + d) d) ^ 2 + 2 * (eval w) (pu i d) ^ 2 -/ linarith only [sq_nonneg (eval w (pu (i+d) d) + eval w (pu i d))]
  --> c : 0 ≤ Ex (2 • (pu (i + d) d ^ 2 + pu i d ^ 2) - (pu (i + d) d - pu i d) ^ 2)
  simp only [map_smul, map_add, map_sub, smul_eq_mul, Ex1, a] at c ⊢
  --> c : 0 ≤ 2 * (Ex (pu (i + d) d ^ 2) + Ex (pu i d ^ 2)) - Ex ((pu (i + d) d - pu i d) ^ 2)
  --> ⊢ 2500 / ‖cz d‖ ^ 3 * (1 - 3 * (Ex (pu i d) - Ex (pu i d)) + 7.6 * Ex ((pu (i + d) d - pu i d) ^ 2)) ≤ …
  refine mul_le_mul_of_nonneg_left ?_ (by positivity)
  --> ⊢ 1 - 3 * (Ex (pu i d) - Ex (pu i d)) + 7.6 * Ex ((pu (i + d) d - pu i d) ^ 2) ≤ 1 + 30.4 * up 2 / ‖cz d‖ ^ 2
  rw [mul_div_assoc]; /-> ⊢ 1 - 3 * (Ex (pu i d) - Ex (pu i d)) + 7.6 * Ex ((pu (i + d) d - pu i d) ^ 2) ≤ 1 + 30.4 * (up 2 / ‖cz d‖ ^ 2) -/ linarith only [b i, b (i+d), c]
lemma wsum (A : Finset Site) : ∑ d ∈ A, wf d ≤ ∑ x ∈ range (2*Numerics.dm 7), ∑ y ∈ range (2*Numerics.dm 7), (Numerics.ww x y + Numerics.hh x y) := by
  refine (lattice (h := hf) (fun d => (Ex0 (GF0 F 0 d)).trans (GFw F 0 d)) (fun d => ?_) (fun d hd => ?_) A F.2.2.2.2.2.1).trans_eq ((Bx_sum _ _).trans (sum_congr rfl fun x _ => sum_congr rfl fun y _ => ?_))
  --> d : Site  ⊢ 0 ≤ hf d
  · unfold hf; split_ifs with h
    --> h : InB 1000 d  ⊢ 0 ≤ 0
    · rfl
    --> h : ¬InB 1000 d  ⊢ 0 ≤ 2501 / (‖cz d‖ - 165) ^ 3
    have : 0 < ‖cz d‖-165 := by linarith only [out_ge F h]
    positivity
  --> d : Site;  hd : ¬InB 2000 d  ⊢ wf d ≤ hf d ∧ hf d ≤ hf (d.1 / 2, d.2 / 2) / 8
  · simp only [InB, mem_product, mem_Ico] at hd
    --> hd : ¬((-2000 ≤ d.1 ∧ d.1 < 2000) ∧ -2000 ≤ d.2 ∧ d.2 < 2000)
    have a : ¬ InB 1000 d ∧ ¬ InB 1000 (d.1/2,d.2/2) := by simp only [InB, mem_product, mem_Ico]; /-> ⊢ ¬((-1000 ≤ d.1 ∧ d.1 < 1000) ∧ -1000 ≤ d.2 ∧ d.2 < 1000) ∧ ¬((-1000 ≤ d.1 / 2 ∧ d.1 / 2 < 1000) ∧ -1000 ≤ d.2 / 2 ∧ d.2 / 2 < 1000) -/ omega
    rw [wf, if_neg fun n : Near d => by have := n.bd; omega, hf, hf, if_neg a.1, if_neg a.2]
    --> ⊢ 2500 / ‖cz d‖ ^ 3 * (1 + 30.4 * up 2 / ‖cz d‖ ^ 2) ≤ 2501 / (‖cz d‖ - 165) ^ 3 ∧ 2501 / (‖cz d‖ - 165) ^ 3 ≤ 2501 / (‖cz (d.1 / 2, d.2 / 2)‖ - 165) ^ 3 / 8
    have r1 := out_ge F a.1
    --> r1 : 50000 ≤ ‖cz d‖
    have r2 := out_ge F a.2
    --> r2 : 50000 ≤ ‖cz (d.1 / 2, d.2 / 2)‖
    clear a
    obtain ⟨a0, a1, -, v0, v1, -⟩ := F.2.2.2.1.1
    --> a0 : 94.9 ≤ up 0;  a1 : up 0 ≤ 95;  v0 : 0 < up 2;  v1 : up 2 ≤ 1000
    have r3 : ‖cz (d.1%2,d.2%2)‖ ≤ 165 := by
      refine le_of_sq_le_sq ?_ (by norm_num)
      --> ⊢ ‖cz (d.1 % 2, d.2 % 2)‖ ^ 2 ≤ 165 ^ 2
      rw [cn]
      --> ⊢ (cz (d.1 % 2, d.2 % 2)).re ^ 2 + (cz (d.1 % 2, d.2 % 2)).im ^ 2 ≤ 165 ^ 2
      rcases Int.emod_two_eq d.1 with h | h <;> rcases Int.emod_two_eq d.2 with k | k <;> simp [h, k, cz, pos] <;> nlinarith only [a0, a1]
    have r4 := norm_sub_le (cz d) (cz (d.1%2,d.2%2))
    --> r4 : ‖cz d - cz (d.1 % 2, d.2 % 2)‖ ≤ ‖cz d‖ + ‖cz (d.1 % 2, d.2 % 2)‖
    rw [show cz d - cz (d.1%2,d.2%2) = 2*cz (d.1/2,d.2/2) by apply Complex.ext <;> simp [cz, pos, Int.emod_def] <;> ring, norm_mul, Complex.norm_two] at r4
    --> r4 : 2 * ‖cz (d.1 / 2, d.2 / 2)‖ ≤ ‖cz d‖ + ‖cz (d.1 % 2, d.2 % 2)‖
    generalize ‖cz d‖ = R, ‖cz (d.1/2,d.2/2)‖ = S at r1 r2 r4 ⊢
    --> R S : ℝ;  r1 : 50000 ≤ R;  r2 : 50000 ≤ S;  r4 : 2 * S ≤ R + ‖cz (d.1 % 2, d.2 % 2)‖
    --> ⊢ 2500 / R ^ 3 * (1 + 30.4 * up 2 / R ^ 2) ≤ 2501 / (R - 165) ^ 3 ∧ 2501 / (R - 165) ^ 3 ≤ 2501 / (S - 165) ^ 3 / 8
    have p1 : 0 < R-165 := by linarith only [r1]
    have p2 : 0 < S-165 := by linarith only [r2]
    constructor
    --> ⊢ 2500 / R ^ 3 * (1 + 30.4 * up 2 / R ^ 2) ≤ 2501 / (R - 165) ^ 3
    · calc _ ≤ 2500/(R-165)^3 * (1+30.4*1000/50000^2) := by gcongr; /-> ⊢ R - 165 ≤ R -/ simp
        _ ≤ _ := by rw [div_mul_eq_mul_div]; gcongr; /-> ⊢ 2500 * (1 + 30.4 * 1000 / 50000 ^ 2) ≤ 2501 -/ norm_num
    --> ⊢ 2501 / (R - 165) ^ 3 ≤ 2501 / (S - 165) ^ 3 / 8
    · calc _ ≤ 2501/(2*(S-165))^3 := by gcongr _/?_^3; /-> ⊢ 2 * (S - 165) ≤ R - 165 -/ linarith only [r3, r4]
        _ = _ := by field_simp; /-> ⊢ 8 = 2 ^ 3 -/ norm_num
  --> x : ℕ;  x✝¹ : x ∈ range (2 * Numerics.dm 7);  y : ℕ;  x✝ : y ∈ range (2 * Numerics.dm 7)
  --> ⊢ wf (↑x - ↑(Numerics.dm 7), ↑y - ↑(Numerics.dm 7)) + hf (↑x - ↑(Numerics.dm 7), ↑y - ↑(Numerics.dm 7)) = Numerics.ww x y + Numerics.hh x y
  · rw [show ((x:ℤ)-Numerics.dm 7, (y:ℤ)-Numerics.dm 7) = od x y by simp [od, F.2.2.2.2.2.1]]
    --> ⊢ wf (od x y) + hf (od x y) = Numerics.ww x y + Numerics.hh x y
    simp only [Numerics.ww, Numerics.hh, qd_eq, hf_eq, RR_eq]
    --> ⊢ wf (od x y) + hf (od x y) = (if Near (od x y) then if Half (od x y) then Numerics.V2 (JN x y) else 0 else 2500 / ‖cz (od x y)‖ ^ 3 * (1 + 30.4 * up 2 / ‖cz (od x y)‖ ^ 2)) + if 1000 ≤ x ∧ x < 3000 ∧ 1000 ≤ y ∧ y < 3000 then 0 else 2501 / (‖cz (od x y)‖ - 165) ^ 3
    rw [wf, hf, show jo (od x y) = JN x y by simp [jo, od], add_right_inj]
    --> ⊢ (if InB 1000 (od x y) then 0 else 2501 / (‖cz (od x y)‖ - 165) ^ 3) = …
    exact (if_congr (by simp only [InB, od, mem_product, mem_Ico]; omega) rfl rfl)
lemma ims_le {e} (he : e < NE) (i w) (A : Finset Site) : ∑ j ∈ A, ∑ k : Fin 2, (rd (eval w (arg i e)) * eval w ((D0 j k + D1 j k) (arg i e)))^2 ≤ 2 * (ec e * eval w (PJ i e)) := by
  have hj := he.trans_le (NEJ F).2
  --> hj : e < NJ
  have p0 := PJ0 F hj i w
  --> p0 : 0 ≤ (eval w) (PJ i e)
  have m0 := (F.2.2.2.1.2.2.2.2.2.1 e he).1
  --> m0 : 0 ≤ jr e 7
  unfold Numerics.ec
  --> ⊢ … ≤ 2 * ((5 * jr e 6 ^ 2 * if e < 2 then 1 else 2) * jr e 7 * (eval w) (PJ i e))
  by_cases z : rd (eval w (arg i e)) = 0
  --> z : rd ((eval w) (arg i e)) = 0
  · simp only [z, zero_mul, zero_pow two_ne_zero, sum_const_zero]; /-> ⊢ 0 ≤ 2 * ((5 * jr e 6 ^ 2 * if e < 2 then 1 else 2) * jr e 7 * (eval w) (PJ i e)) -/ positivity
  --> z : ¬rd ((eval w) (arg i e)) = 0
  obtain ⟨a, b⟩ := event F he (rds z).1
  --> a : 1 ≤ (eval w) (PJ i e);  b : (eval w) (arg i e) < 1 → (eval w) (SJ i e) ≤ jr e 7
  have n : i + jd e ≠ i := by have := (F.2.2.2.1.2.2.2.2.1 _ hj).1; simp [jd, od]; /-> this : 1968 ≤ jb e 0 ∧ jb e 0 ≤ 2032 ∧ jb e 1 ≤ 2032 ∧ (2000 < jb e 1 ∨ jb e 1 = 2000 ∧ 2000 < jb e 0)  ⊢ ↑(jb e 0) - 2000 = 0 → ¬↑(jb e 1) - 2000 = 0 -/ omega
  let c (j : Site) : ℝ := (if i = j then 1 else 0) + if i + jd e = j then (if e < 2 then 0 else 1) else 0
  have l (j) : (be e * dl i j + al e * dl (i+jd e) j)^2 ≤ c j := by
    unfold dl c
    --> ⊢ ((be e * if i = j then 1 else 0) + al e * if i + jd e = j then 1 else 0) ^ 2 ≤ (if i = j then 1 else 0) + if i + jd e = j then if e < 2 then 0 else 1 else 0
    by_cases h : i = j
    --> h : i = j
    · subst h; simp only [n, if_true, if_false, Numerics.be, Numerics.al, Numerics.mz]; /-> ⊢ ((if e < 2 then 1 else -1) * 1 + (if e < 2 then 0 else 1) * 0) ^ 2 ≤ 1 + 0 -/ split_ifs <;> norm_num
    --> h : ¬i = j
    simp only [h, if_false, mul_zero, Numerics.al, Numerics.mz]; /-> ⊢ (0 + (if e < 2 then 0 else 1) * if i + jd e = j then 1 else 0) ^ 2 ≤ 0 + … -/ split_ifs <;> norm_num
  have d (j) (k : Fin 2) : eval w ((D0 j k + D1 j k) (arg i e)) = 2 * jr e 6 * eval w (XJ i e 0) * jr e (2+k) * (be e * dl i j + al e * dl (i+jd e) j) := by
    have h := Du F j k
    --> h : ∀ (j_1 : Site), ∀ b < 2, (D0 j ↑k + D1 j ↑k) (uu j_1 b) = if j_1 = j ∧ b = ↑k then 1 else 0
    generalize D0 j k + D1 j k = D at h ⊢
    --> D : Der;  h : ∀ (j_1 : Site), ∀ b < 2, D (uu j_1 b) = if j_1 = j ∧ b = ↑k then 1 else 0
    --> ⊢ (eval w) (D (arg i e)) = …
    have x (i b) (hb : b < 2) : eval w (D (uu i b)) = if b = k then dl i j else 0 := by
      rw [h _ b hb, apply_ite (eval w)]
      --> ⊢ (if i = j ∧ b = ↑k then (eval w) 1 else (eval w) 0) = if b = ↑k then dl i j else 0
      by_cases q : b = k <;> simp [q, dl]
    fin_cases k <;> simp [arg, SJ, XJ, ru, x, Numerics.rot, he] <;> ring
  have s : ∑ j ∈ A, c j ≤ if e < 2 then 1 else 2 := by simp only [c, sum_add_distrib, sum_ite_eq]; /-> ⊢ ((if i ∈ A then 1 else 0) + if i + jd e ∈ A then if e < 2 then 0 else 1 else 0) ≤ if e < 2 then 1 else 2 -/ split_ifs <;> norm_num
  refine (sum_le_sum (g := fun j => 10 * jr e 6^2 * jr e 7 * c j) fun j _ => ?_).trans ?_
  --> j : Site;  x✝ : j ∈ A
  --> ⊢ ∑ k, (rd ((eval w) (arg i e)) * (eval w) ((D0 j ↑k + D1 j ↑k) (arg i e))) ^ 2 ≤ 10 * jr e 6 ^ 2 * jr e 7 * c j
  · have c0 : 0 ≤ c j := (sq_nonneg _).trans (l j)
    have r : rd (eval w (arg i e))^2 ≤ 5/2 := by rw [← sq_abs]; grw [rdb]; /-> ⊢ 1.58 ^ 2 ≤ 5 / 2 -/ norm_num
    have x : eval w (XJ i e 0)^2 ≤ jr e 7 := le_trans (by rw [eval_SJ]; exact le_add_of_nonneg_right (sq_nonneg _)) (b (rds z).2)
    have u := (F.2.2.2.1.2.2.2.2.2.1 e he).2.2.2.2
    --> u : jr e 2 ^ 2 + jr e 3 ^ 2 ≤ 1
    have v := l j
    --> v : (be e * dl i j + al e * dl (i + jd e) j) ^ 2 ≤ c j
    calc _ = 4 * jr e 6^2 * rd (eval w (arg i e))^2 * eval w (XJ i e 0)^2 * (jr e 2^2 + jr e 3^2) * (be e * dl i j + al e * dl (i+jd e) j)^2 := by
          simp only [d]; simp; /-> ⊢ (rd ((eval w) (arg i e)) * (2 * jr e 6 * (eval w) (XJ i e 0) * jr e 2 * …)) ^ 2 + (rd ((eval w) (arg i e)) * (2 * jr e 6 * (eval w) (XJ i e 0) * jr e 3 * (be e * dl i j + al e * dl (i + jd e) j))) ^ 2 = 4 * jr e 6 ^ 2 * rd ((eval w) (arg i e)) ^ 2 * (eval w) (XJ i e 0) ^ 2 * (jr e 2 ^ 2 + jr e 3 ^ 2) * (be e * dl i j + al e * dl (i + jd e) j) ^ 2 -/ ring
      _ ≤ 4 * jr e 6^2 * (5/2) * jr e 7 * 1 * c j := by gcongr
      _ = _ := by ring
  --> ⊢ ∑ i ∈ A, 10 * jr e 6 ^ 2 * jr e 7 * c i ≤ …
  · grw [← mul_sum, s, ← a]; /-> ⊢ (10 * jr e 6 ^ 2 * jr e 7 * if e < 2 then 1 else 2) ≤ 2 * (… * 1) -/ exact le_of_eq (by ring)
lemma arg_loc {e} (he : e < NE) {i w v} (h : Agree i w v) : eval w (arg i e) = eval v (arg i e) := by
  have W := F.2.2.2.1.1.2.2.2.2.2.2.1
  --> W : 0 < WW ∧ WW ≤ 60
  have b := (F.2.2.2.1.2.2.2.2.1 _ (he.trans_le (NEJ F).2)).1
  --> b : 1968 ≤ jb e 0 ∧ jb e 0 ≤ 2032 ∧ jb e 1 ≤ 2032 ∧ (2000 < jb e 1 ∨ jb e 1 = 2000 ∧ 2000 < jb e 0)
  have z (j) (hj : j ∈ nb i 32) (p) : eval w (zf j p) = eval v (zf j p) := by
    simp only [Agree, nb, mem_product, mem_Icc, mem_range] at h hj
    --> h : ∀ (a : Site × ℕ), ((i.1 - 100 ≤ a.1.1 ∧ a.1.1 ≤ i.1 + 100) ∧ i.2 - 100 ≤ a.1.2 ∧ a.1.2 ≤ i.2 + 100) ∧ a.2 < 4 → w a = v a
    --> hj : (i.1 - 32 ≤ j.1 ∧ j.1 ≤ i.1 + 32) ∧ i.2 - 32 ≤ j.2 ∧ j.2 ≤ i.2 + 32
    simp only [zf, lin, map_add, map_sum, smul_eval, map_one, eval_X]
    --> ⊢ (if p = 1 ∨ p = 2 then 1 else 0) * w (j, p + 1) + ∑ x ∈ range WW, ∑ x_1 ∈ range WW, ∑ x_2 ∈ range 2, Numerics.FF p x x_1 x_2 * w ((j.1 + ↑x, j.2 + ↑x_1), x_2) + Numerics.mz p * 1 = (if p = 1 ∨ p = 2 then 1 else 0) * v (j, p + 1) + ∑ x ∈ range WW, ∑ x_1 ∈ range WW, ∑ x_2 ∈ range 2, Numerics.FF p x x_1 x_2 * v ((j.1 + ↑x, j.2 + ↑x_1), x_2) + Numerics.mz p * 1
    congr 2
    --> ⊢ (if p = 1 ∨ p = 2 then 1 else 0) * w (j, p + 1) = (if p = 1 ∨ p = 2 then 1 else 0) * v (j, p + 1)
    · split_ifs
      --> h✝ : p = 1 ∨ p = 2  ⊢ 1 * w (j, p + 1) = 1 * v (j, p + 1)
      · rw [h]; dsimp only; /-> ⊢ ((i.1 - 100 ≤ j.1 ∧ j.1 ≤ i.1 + 100) ∧ i.2 - 100 ≤ j.2 ∧ j.2 ≤ i.2 + 100) ∧ p + 1 < 4 -/ omega
      --> h✝ : ¬(p = 1 ∨ p = 2)  ⊢ 0 * w (j, p + 1) = 0 * v (j, p + 1)
      · simp
    --> ⊢ ∑ x ∈ range WW, ∑ x_1 ∈ range WW, ∑ x_2 ∈ range 2, Numerics.FF p x x_1 x_2 * w ((j.1 + ↑x, j.2 + ↑x_1), x_2) = ∑ x ∈ range WW, ∑ x_1 ∈ range WW, ∑ x_2 ∈ range 2, Numerics.FF p x x_1 x_2 * v ((j.1 + ↑x, j.2 + ↑x_1), x_2)
    refine sum_congr rfl fun x hx => sum_congr rfl fun y hy => sum_congr rfl fun c hc => ?_
    --> x : ℕ;  hx : x ∈ range WW;  y : ℕ;  hy : y ∈ range WW;  c : ℕ;  hc : c ∈ range 2
    --> ⊢ Numerics.FF p x y c * w ((j.1 + ↑x, j.2 + ↑y), c) = Numerics.FF p x y c * v ((j.1 + ↑x, j.2 + ↑y), c)
    rw [mem_range] at hx hy hc
    --> hx : x < WW;  hy : y < WW;  hc : c < 2
    rw [h]; dsimp only; /-> ⊢ ((i.1 - 100 ≤ j.1 + ↑x ∧ j.1 + ↑x ≤ i.1 + 100) ∧ i.2 - 100 ≤ j.2 + ↑y ∧ j.2 + ↑y ≤ i.2 + 100) ∧ c < 4 -/ omega
  simp [arg, SJ, XJ, ru, uu, qf, z i (by simp [nb]), z (i+jd e) (by simp only [nb, mem_product, mem_Icc, jd, od, Prod.fst_add, Prod.snd_add]; /-> ⊢ (i.1 - 32 ≤ i.1 + (↑(jb e 0) - 2000) ∧ i.1 + (↑(jb e 0) - 2000) ≤ i.1 + 32) ∧ i.2 - 32 ≤ i.2 + (↑(jb e 1) - 2000) ∧ i.2 + (↑(jb e 1) - 2000) ≤ i.2 + 32 -/ omega)]
def trial : Tr (up 0) Numerics.EE Numerics.eps where
  n := NE
  Y := YP
  S i a := S0 i a + S1 i a
  D i a := D0 i a + D1 i a
  t i e w := ramp (eval w (arg i e))
  t' i e D w := rd (eval w (arg i e)) * eval w (D (arg i e))
  G i j := GF i (j-i)
  J i := ∑ e ∈ range NE, ec e • PJ i e
  B i := ∑ e ∈ range NE, PJ i e
  sc i a := (sc0 i a).add (sc1 i a)
  dY i j k _ l hl := by rw [YP, map_add, derivation_C, zero_add, Du F _ _ _ _ hl]
  gr i e := (Gr.ev _).ramp
  loc i w v h e he := congrArg ramp (arg_loc F he h)
  g1 i w h := by simpa only [YP, map_add, eval_C, add_sub_cancel_left] using Good.g1 F h
  g2 i j w n g k := by
    --> ⊢ 1 ≤ (eval w) (ss YP i j) ∧ vs ((eval w) (ss YP i j)) ≤ (eval w) (GF i (j - i)) + (eval w) (GF j (i - j))
    obtain ⟨d, rfl⟩ : ∃ d, j = i+d := ⟨j-i, by simp⟩
    --> ⊢ 1 ≤ (eval w) (ss YP i (i + d)) ∧ vs ((eval w) (ss YP i (i + d))) ≤ (eval w) (GF i (i + d - i)) + (eval w) (GF (i + d) (i - (i + d)))
    simpa using GF2 F (by simpa using n) g k
  G0 i j w := GF0 F ..
  hJ i w A := by simp only [map_sum, smul_eval, mul_sum]; /-> ⊢ ∑ e ∈ range NE, ∑ j ∈ A, ∑ k, (rd ((eval w) (arg i e)) * (eval w) ((D0 j ↑k + D1 j ↑k) (arg i e))) ^ 2 ≤ ∑ i_1 ∈ range NE, 2 * (ec i_1 * (eval w) (PJ i i_1)) -/ exact sum_le_sum fun e he => ims_le F (mem_range.1 he) ..
  hB i w := by
    --> ⊢ (if ∃ e < NE, ramp ((eval w) (arg i e)) ≠ 0 then 1 else 0) ≤ (eval w) (∑ e ∈ range NE, PJ i e)
    have p (e) (he : e ∈ range NE) := PJ0 F ((mem_range.1 he).trans_le (NEJ F).2) i w
    --> p : ∀ e ∈ range NE, 0 ≤ (eval w) (PJ i e)
    rw [map_sum]; split_ifs with h
    --> h : ∃ e < NE, ramp ((eval w) (arg i e)) ≠ 0  ⊢ 1 ≤ ∑ x ∈ range NE, (eval w) (PJ i x)
    · obtain ⟨e, he, h⟩ := h
      --> e : ℕ;  he : e < NE;  h : ramp ((eval w) (arg i e)) ≠ 0
      exact (event F he (not_le.1 (mt ramp0 h))).1.trans (single_le_sum p (mem_range.2 he))
    --> h : ¬∃ e < NE, ramp ((eval w) (arg i e)) ≠ 0  ⊢ 0 ≤ ∑ x ∈ range NE, (eval w) (PJ i x)
    · exact sum_nonneg p
  hε i := by rw [map_sum]; /-> ⊢ ∑ x ∈ range NE, Ex (PJ i x) ≤ Numerics.eps -/ exact sum_le_sum fun e he => (val_eq F i ((mem_range.1 he).trans_le (NEJ F).2)).le
  hE i A := by
    --> ⊢ (Ex ((S0 i 0 + S1 i 0) ^ 2) + Ex ((S0 i 1 + S1 i 1) ^ 2)) / 8 + Ex (∑ e ∈ range NE, ec e • PJ i e) + ∑ j ∈ A, Ex (GF i (j - i)) ≤ Numerics.EE
    rw [kin_eq, kin_eq, map_sum, Numerics.EE]
    --> ⊢ (Numerics.kin 0 + Numerics.kin 1) / 8 + ∑ x ∈ range NE, Ex (ec x • PJ i x) + ∑ j ∈ A, Ex (GF i (j - i)) ≤ (Numerics.kin 0 + Numerics.kin 1) / 8 + ∑ e ∈ range NE, ec e * Val e + ∑ X ∈ range (2 * Numerics.dm 7), ∑ Y ∈ range (2 * Numerics.dm 7), (Numerics.ww X Y + Numerics.hh X Y)
    refine add_le_add (add_le_add le_rfl (sum_le_sum fun e he => ?_)) (le_trans ?_ (wsum F (A.image (· - i))))
    --> e : ℕ;  he : e ∈ range NE  ⊢ Ex (ec e • PJ i e) ≤ ec e * Val e
    · rw [map_smul, val_eq F i ((mem_range.1 he).trans_le (NEJ F).2), smul_eq_mul]
    --> ⊢ ∑ j ∈ A, Ex (GF i (j - i)) ≤ ∑ d ∈ image (fun x => x - i) A, wf d
    · rw [sum_image sub_left_injective.injOn]; /-> ⊢ ∑ j ∈ A, Ex (GF i (j - i)) ≤ ∑ x ∈ A, wf (x - i) -/ exact sum_le_sum fun _ _ => GFw F ..
end Up
end
end

theorem main : Facts → Claim (0.0247897841) ∧ ¬Claim (0.0252091438) :=
  fun F => ⟨Lo.lower F F.2.1, by
    --> ⊢ ¬Claim 252091438e-10
    obtain ⟨a, b, c, d, e⟩ := F.2.2.2.2.1
    --> a : 1 ≤ Numerics.up 3;  b : 0 ≤ Numerics.EE;  c : 1 < Numerics.up 3 * (1 - Numerics.eps)
    --> d : Numerics.up 3 * Numerics.up 0 < 95;  e : Numerics.up 3 * Numerics.EE < 252091438e-10
    exact (Up.trial F).upper F.2.2.2.1.1.1 a b c d e⟩
```
